# The jellium model of sodium: bounds proved in Lean

## Problem

I want rigorous lower and upper bounds on the ground-state energy of the jellium model of sodium metal, in hartree per electron. There is one electron for each cube of side 6.448 bohr, so the Wigner–Seitz radius is 4 bohr. The electrons are nonrelativistic, have spin 1/2 and repel as 1/r, and a rigid, uniform positive background makes the system neutral. The energy includes the background's own. The n³ electrons move in all of space, and the background fills n × n × n cells, in the limit of large n.

## Result

The exact value is between -0.16357156 and -0.058983. The bounds differ by 64% of the size of the lower one.

## The claim in Lean 4

```lean
import Mathlib

open MeasureTheory

abbrev Space := EuclideanSpace ℝ (Fin 3)

/-- `ψ` is a normalised state of `N` electrons, of which the first `up` have spin up. -/
def IsState (N up : ℕ) (ψ : (Fin N → Space) → ℝ) : Prop :=
  ContDiff ℝ (⊤ : ℕ∞) ψ ∧ HasCompactSupport ψ ∧
    (∀ i j : Fin N, i ≠ j → (i.val < up ↔ j.val < up) → ∀ x, ψ (x ∘ Equiv.swap i j) = -ψ x) ∧
    ∫ x, ψ x ^ 2 = 1

noncomputable def kinetic {N : ℕ} (ψ : (Fin N → Space) → ℝ) : ℝ :=
  1 / 2 * ∫ x, ∑ i, ∑ k, fderiv ℝ ψ x (Pi.single i (EuclideanSpace.single k 1)) ^ 2

/-- The mean energy of `ψ`, if particles at `x` have the potential energy `V x`. -/
noncomputable def energy {N : ℕ} (V ψ : (Fin N → Space) → ℝ) : ℝ :=
  kinetic ψ + ∫ x, V x * ψ x ^ 2

/-- The edges of a cell, which has one electron and a unit of uniform positive charge. -/
noncomputable def edge : Fin 3 → Space :=
  ![!₂[6.448, 0, 0], !₂[0, 6.448, 0], !₂[0, 0, 6.448]]

/-- The electric potential at `r` of the positive charge in `n` cells along each edge. -/
noncomputable def background (n : ℕ) (r : Space) : ℝ :=
  ∫ t in Set.Icc (0 : Fin 3 → ℝ) (fun _ => n), 1 / ‖r - ∑ k, t k • edge k‖

/-- The Coulomb energy of electrons at `x` and of that positive charge. -/
noncomputable def coulomb {N : ℕ} (n : ℕ) (x : Fin N → Space) : ℝ :=
  (∑ i, ∑ j ∈ Finset.Iio i, 1 / ‖x i - x j‖) - (∑ i, background n (x i)) +
    (∫ t in Set.Icc (0 : Fin 3 → ℝ) (fun _ => n), background n (∑ k, t k • edge k)) / 2

/-- At every large enough size, every state's energy per electron is at least `bound`. -/
def Claim (bound : ℝ) : Prop :=
  ∀ᶠ n : ℕ in Filter.atTop, ∀ ψ, IsState (n ^ 3) (n ^ 3 / 2) ψ →
    n ^ 3 * bound ≤ energy (coulomb n) ψ
```

## Numerical facts

These assertions were checked in ball arithmetic. The proof assumes them, as the proposition `Facts` about exact real numbers, with their definitions in the namespace `Numerics`. A body of `...` stands for an array in the certificate.

```python
bits = 64

# ---------- Jellium/System.py
# The system, and the bounds on its energy per electron. Units are bohr and hartree.
cell_volume = 268.086587392
spin_fraction = 0.5
lower_bound = -0.16357156
upper_bound = -0.058983


# ---------- Jellium/Lower/Seas.py
# The kinetic energy per electron of the free gas, which has a Fermi sea for each spin. One sea
# holds the fraction x of the electrons. FreeGas.lean identifies this with `freeKinetic`.
def lo_sea_kinetic(x: Real) -> Real:
    return 3 / 10 * x * exp(log(6 * pi**2 * (1 / cell_volume) * x) * (2 / 3)) if 0 < x else 0

lo_free_kinetic = lo_sea_kinetic(spin_fraction) + lo_sea_kinetic(1 - spin_fraction)


# ---------- Jellium/Lower/Onsager/Check.py
# Onsager's bound: the Coulomb energy per electron is at least minus this. See Lower/Onsager.lean.
lo_coulomb = 3 / 2 * exp(log(1 / cell_volume) * (1 / 3))
assert 0 < cell_volume
assert lower_bound < show(lo_free_kinetic - lo_coulomb)


# ---------- Jellium/Upper/HartreeFock/Sea.py
# The Fermi momentum of a fraction x of the electrons, which all have the same spin.
def up_momentum(x: Real) -> Real:
    return exp(log(6 * pi**2 * x / cell_volume) / 3) if 0 < x else 0

# Their kinetic and exchange energy per volume.
def up_sea(x: Real) -> Real:
    return up_momentum(x) ** 5 / (20 * pi**2) - up_momentum(x) ** 4 / (8 * pi**3)


# ---------- Jellium/Upper/Boxes/Layers.py
# We cut momentum space into spherical layers i, and bound each function on them from below (side 0) and from above
# (side 1). Every integral over a momentum includes the factor 1 / (2 pi)^3. Boxes/Enclosure.lean has the rules for such
# bounds.

# The thickness of a layer. The electrons stay in the first `up_layers`.
def up_step() -> Real: ...
def up_layers() -> Nat: ...

# So the transfers of momentum stay in twice as many.
up_reach = up_layers() + up_layers()

# Bounds on the length of a momentum.
def up_radius(side: Nat, i: Nat) -> Real:
    return (real(i) + side) * up_step()

# The integrals of 1 and of the Coulomb potential 4 pi / q^2 over a layer. The second is the same for all layers.
@table(up_reach + 1)
def up_volume(i: Nat) -> Real:
    return (up_radius(1, i) ** 3 - up_radius(0, i) ** 3) / (6 * pi**2)

up_coulomb = 2 * up_step() / pi

# A bound on three layers together, from their own bounds. A convolution needs it, since it knows a distance only to
# within one layer.
def up_extreme(side: Nat, a: Real, b: Real, c: Real) -> Real:
    return min(a, min(b, c)) if side == 0 else max(a, max(b, c))


# ---------- Jellium/Upper/Root/Check.py
# The upper bound from the square root of a density matrix. We enclose each function of Root/Formula.lean on the layers
# of Boxes/Layers.py, and add up the bound. Root/Main.lean proves this right. Both i and k are layers, and side is 0 for
# a bound from below and 1 for one from above.

# The noise has a constant strength on each layer.
def up_strength(i: Nat) -> Real: ...

# The constants of the estimates, as in `Root.Constants`.
def up_most_quanta() -> Real: ...
def up_most_electrons() -> Real: ...
def up_most_holes() -> Real: ...
def up_electron_shift() -> Real: ...
def up_hole_shift() -> Real: ...

# The profile is 1 for equal spins (t = 0), and our choice for opposite ones.
def up_choice(i: Nat) -> Real: ...

def up_profile(t: Nat, i: Nat) -> Real:
    return 1 if t == 0 else up_choice(min(i, up_reach))

# The attraction within a wave is costly. So we join the layers into bands, each of which starts at its border and gets
# one bound. For that we cut the sea into slabs, across the momentum of the wave.
def up_bands() -> Nat: ...
def up_band(i: Nat) -> Nat: ...
def up_border(band: Nat) -> Nat: ...
def up_slabs() -> Nat: ...

up_fermi = up_momentum(spin_fraction)

assert 0 < cell_volume and 0 < up_step() and up_fermi <= up_layers() * up_step() and 0 < up_slabs() and all(
    0 < up_strength(i) and 0 < up_choice(i) for i in range(up_reach + 1))
assert ((0 < up_most_quanta() and up_most_quanta() <= 1) and 0 < up_most_electrons() and 0 < up_most_holes()
        and 4 * up_most_holes() * up_most_electrons() < 1 and 0 <= up_electron_shift() + up_hole_shift())

up_factor = (1 + up_most_quanta()) / (1 - 4 * up_most_holes() * up_most_electrons())

def up_noise(i: Nat) -> Real:
    return up_strength(min(i, up_reach))

# The indicators of the shell into which we excite (s = 0), and of the Fermi sea (s = 1).
def up_inside(side: Nat, i: Nat) -> Real:
    return 1 if up_radius(1 - side, i) <= up_fermi else 0

@table(2, 2, 3 * up_layers() + 2)
def up_mode(s: Nat, side: Nat, i: Nat) -> Real:
    return (1 - up_inside(1 - side, i) if s == 0 else up_inside(side, i)) if i < up_layers() else 0

# For s = 2 and 3, we multiply the shell by a profile.
def up_source(s: Nat, side: Nat, i: Nat) -> Real:
    return up_mode(s, side, i) if s < 2 else up_mode(0, side, i) * up_profile(s - 2, i)

# The integral of such a function over the squared radius, up to layer j. We first widen it by one layer, so that we may
# put the momenta of a convolution in the middles of their layers.
@table(3 * up_layers() + 2, 4, 2)
def up_disc(j: Nat, s: Nat, side: Nat) -> Real:
    return 0 if j == 0 else up_disc(j - 1, s, side) + (2 * real(j - 1) + 1) * up_extreme(
        side, up_source(s, side, j - 2), up_source(s, side, j - 1), up_source(s, side, j))

# By Archimedes' theorem, this is its mean over a sphere whose centre is in layer k, and whose radius is in layer i.
def up_sphere(s: Nat, side: Nat, k: Nat, i: Nat) -> Real:
    return (up_disc(k + i + 1, s, side) - up_disc(k - i + (i - k), s, side)) / ((2 * k + 1) * (2 * i + 1))

# The convolutions of these functions with the potential,
@table(4, 2, up_layers())
def up_field(s: Nat, side: Nat, k: Nat) -> Real:
    return sum(up_coulomb * up_sphere(s, side, k, i) for i in range(k + 1 + up_layers()))

# and with the noise.
@table(2, 2, up_layers() + 1)
def up_rate(s: Nat, side: Nat, k: Nat) -> Real:
    return sum(up_volume(i) * (up_noise(i) * up_sphere(s, side, k, i)) for i in range(k + 1 + up_layers()))

# The number of pairs with a given momentum is the convolution of the shell with the sea.
@table(2, up_reach)
def up_free(side: Nat, k: Nat) -> Real:
    return sum(up_volume(i) * (up_mode(0, side, i) * up_sphere(1, side, k, i)) for i in range(up_layers()))

# The constants bound the numbers of quanta, electrons and holes, even at the edges of the layers.
assert all(up_free(1, i) * max(up_noise(i - 1), up_noise(i)) < up_most_quanta() for i in range(up_reach))
assert all((up_radius(1, i) <= up_fermi or up_rate(1, 1, i) < up_most_electrons())
           and (up_fermi < up_radius(0, i) or up_rate(0, 1, i) < up_most_holes()) for i in range(up_layers() + 1))
assert all(up_border(up_band(i)) <= i and i < up_border(up_band(i) + 1) for i in range(up_reach))

# The numbers of quanta, of electrons (s = 0) or holes (s = 1), and of the pairs that those block.
def up_quanta(side: Nat, i: Nat) -> Real:
    return up_free(side, i) * up_noise(i)

def up_excited(s: Nat, side: Nat, i: Nat) -> Real:
    return up_mode(s, side, i) * up_rate(1 - s, side, i)

@table(2, up_reach)
def up_blocked(s: Nat, k: Nat) -> Real:
    return sum(up_volume(i) * (up_excited(s, 1, i) * up_sphere(1 - s, 1, k, i)) for i in range(up_layers()))

# A lower bound on the number of excited electrons.
up_number = sum(up_volume(i) * up_quanta(0, i) for i in range(up_reach)) - sum(
    up_volume(i) * (up_quanta(1, i) ** 2 + (up_blocked(0, i) + up_blocked(1, i)) * up_noise(i)) for i in range(up_reach))

# The one-body energies.
up_levels = sum(up_volume(i) * (up_excited(0, 1, i) * max(
    up_radius(1, i) ** 2 / 2 - (up_field(1, 0, i) + up_field(0, 0, i) / 2) + up_electron_shift(), 0)) for i in range(up_layers())
) + sum(up_volume(i) * (up_excited(1, 1, i) * max(
    up_field(1, 1, i) / 2 - up_radius(0, i) ** 2 / 2 + up_hole_shift(), 0)) for i in range(up_layers())
) - (up_electron_shift() + up_hole_shift()) * up_number

up_thickness = 2 * up_fermi / up_slabs()

# In slab i, the holes of all the waves in a band fill a ring with these two squared radii.
@table(up_bands(), up_slabs(), 2)
def up_ring(band: Nat, i: Nat, side: Nat) -> Real:
    z = i * up_thickness - up_fermi
    low = z + up_border(band) * up_step()
    high = z + up_thickness + up_border(band + 1) * up_step()
    inner = max(0, up_fermi**2 - max(0, max(low, -high)) ** 2)
    outer = min(up_fermi**2 - max(-z, z + up_thickness) ** 2, (up_layers() * up_step()) ** 2 - max(-low, high) ** 2)
    return inner if side == 0 else max(inner, outer)

# The integral of the inverse squared distance between two coaxial annuli is pi^2 up_annuli. They have the squared radii
# a to b and c to d, and their planes are sqrt(Z) apart.
def up_discs(Z: Real, u: Real, t: Real) -> Real:
    circles = sqrt((t - u + Z) ** 2 + 4 * u * Z)
    return u * log(circles + (t - u + Z)) + t * log(circles + (u - t + Z)) + circles / 2

def up_annuli(Z: Real, a: Real, b: Real, c: Real, d: Real) -> Real:
    return up_discs(Z, b, d) - up_discs(Z, b, c) - (up_discs(Z, a, d) - up_discs(Z, a, c))

# A lower bound on the attraction, from all pairs of rings. Z is the mean squared difference of their heights.
@table(up_bands())
def up_attraction(band: Nat) -> Real:
    return max(0, (pi * up_thickness) ** 2 * sum(sum(up_annuli(
        ((real(i) - j) * up_thickness) ** 2 + up_thickness**2 / 6, up_ring(band, i, 0), up_ring(band, i, 1), up_ring(band, j, 0),
        up_ring(band, j, 1)) for j in range(up_slabs())) for i in range(up_slabs())) / (16 * pi**5))

# The quanta, weighted with a profile or with its inverse, and the potential of the first. We need only their upper bounds.
@table(2, 2, up_layers())
def up_weight(t: Nat, inverse: Nat, i: Nat) -> Real:
    return up_mode(0, 1, i) * (up_profile(t, i) if inverse == 0 else 1 / up_profile(t, i))

@table(2, 2, up_reach)
def up_weighted(t: Nat, inverse: Nat, k: Nat) -> Real:
    return sum(up_volume(i) * (up_weight(t, inverse, i) * up_sphere(1, 1, k, i)) for i in range(up_layers())) * up_noise(k)

def up_present(t: Nat, k: Nat) -> Real:
    return up_weighted(t, 0, k) if k < up_reach else 0

@table(3 * up_reach, 2)
def up_present_disc(j: Nat, t: Nat) -> Real:
    return 0 if j == 0 else up_present_disc(j - 1, t) + (2 * real(j - 1) + 1) * up_extreme(
        1, up_present(t, j - 2), up_present(t, j - 1), up_present(t, j))

@table(2, up_reach)
def up_present_field(t: Nat, k: Nat) -> Real:
    return sum(up_coulomb * ((up_present_disc(k + i + 1, t) - up_present_disc(k - i + (i - k), t)) / ((2 * k + 1) * (2 * i + 1)))
               for i in range(k + 1 + up_reach))

# The charges of the pairs.
def up_charges(t: Nat) -> Real:
    return (1 + 4 * up_factor * up_most_holes() * up_most_electrons()) * (
        sum(up_volume(i) * (up_excited(0, 1, i) * (up_field(t + 2, 1, i) * (1 / up_profile(t, i)))) for i in range(up_layers()))
        + sum(up_volume(i) * (up_excited(1, 1, i) * up_field(1, 1, i)) for i in range(up_layers()))
        - 2 * sum(up_volume(i) * ((up_attraction(up_band(i)) if i < up_reach else 0) * up_noise(i)) for i in range(up_reach))
    ) + 2 * sum(up_volume(i) * (up_weighted(t, 1, i) * up_present_field(t, i)) for i in range(up_reach))

# The density waves.
up_screening = sum(up_coulomb * (
    up_free(1, i) * (up_quanta(1, i) * (2 + up_quanta(1, i) * sqrt(up_quanta(1, i))))
    + (up_blocked(0, i) + up_blocked(1, i)) * (3 * sqrt(up_quanta(1, i)))
    + up_blocked(0, i) * (8 * up_factor * up_most_holes())) for i in range(up_reach))

up_gain = sum(up_coulomb * (up_free(0, i) * (sqrt(up_quanta(0, i)) * (2 + up_quanta(0, i)))) for i in range(up_reach))

assert show(cell_volume * (2 * up_sea(spin_fraction) + (2 * up_levels + (up_charges(0) + up_charges(1)) + up_screening - up_gain))) < upper_bound
```

The certificate's arrays, by value or by size: up_step = 7.196813956299298e-05; up_layers = 24000; up_strength: 48001; up_most_quanta = 0.07961870804027228; up_most_electrons = 0.013924321531652087; up_most_holes = 0.028852017772094424; up_electron_shift = 0.496133739456965; up_hole_shift = 0.03854235896923083; up_choice: 48001; up_slabs = 800; up_bands = 289; up_band: 48000; up_border: 290.

The calls to `show` printed:

```text
[-0.1635715519876661744265488 +/- 4.23e-19]
[-0.05898315488619836427183242 +/- 3.74e-16]
```

## Proof

Comments that start with `-->` or `/->` are Lean's own output: what is new in the first goal and its hypotheses before the next tactic, apart from very long entries. In them, … is a subterm that hasn't changed since that goal or hypothesis was last shown.

```lean
-- Left out here: 339 repetitive declarations (volume_real_ball_space, integral_comp_norm_space, integral_ball_comp_norm, …, integrable_dirs).
section Jellium.Math.Operator.Fock
open Finset
open scoped ComplexInnerProductSpace ComplexConjugate
noncomputable section
namespace Jellium.Fock
variable {ι E : Type*} [Fintype ι] [NormedAddCommGroup E] [InnerProductSpace ℂ E] {N : ℕ}
  (c : ι → E →L[ℂ] E)

/-- A combination of the annihilation operators `c`. -/
def field : (ι → ℂ) →ₗ[ℂ] E →L[ℂ] E := Fintype.linearCombination ℂ c

theorem field_apply (f : ι → ℂ) (ψ : E) : field c f ψ = ∑ i, f i • c i ψ := by
  simp [field, Fintype.linearCombination_apply]

/-- The product of several fields, of which the first acts first. -/
def removeAll : {N : ℕ} → (Fin N → ι → ℂ) → E →L[ℂ] E
  | 0, _ => 1
  | _ + 1, f => removeAll (f ·.succ) * field c (f 0)

theorem contDiff_removeAll {k} : ContDiff ℂ k (removeAll c (N := N)) := by
  induction N with
  | zero => exact contDiff_const
  | succ N ih =>
    --> ih : ContDiff ℂ k (removeAll c)
    exact (ih.comp (by fun_prop)).mul ((field c).toContinuousLinearMap.contDiff.comp (by fun_prop))

variable [CompleteSpace E]

/-- The sum of `w` over the occupied modes has the sharp value `a` in the state `ψ`. -/
def HasTotal (w : ι → ℝ) (a : ℝ) (ψ : E) : Prop :=
  ∑ i, (w i : ℂ) • star (c i) (c i ψ) = (a : ℂ) • ψ

/-- The operator that adds up `w` over the occupied modes. -/
def counter (w : ι → ℝ) : E →L[ℂ] E := ∑ i, (w i : ℂ) • (star (c i) * c i)

/-- The states in which the `counter` has the value `a`. -/
def sector (w : ι → ℝ) (a : ℝ) : Submodule ℂ E :=
  (Module.End.eigenspace (counter c w).toLinearMap a).copy {ψ | HasTotal c w a ψ}
    (by ext; /-> x✝ : E  ⊢ x✝ ∈ {ψ | HasTotal c w a ψ} ↔ x✝ ∈ ↑(Module.End.eigenspace ↑(counter c w) ↑a) -/ simp [HasTotal, counter])

theorem inner_star_apply (A : E →L[ℂ] E) (ψ χ : E) :
    ⟪star A ψ, χ⟫ = ⟪ψ, A χ⟫ ∧ ⟪ψ, star A χ⟫ = ⟪A ψ, χ⟫ :=
  ⟨A.adjoint_inner_left .., A.adjoint_inner_right ..⟩

/-- The canonical anticommutation relations. -/
structure IsCAR [DecidableEq ι] : Prop where
  anticomm i j ψ : c i (c j ψ) = -c j (c i ψ)
  anticomm_star i j ψ : star (c i) (c j ψ) = (if i = j then ψ else 0) - c j (star (c i) ψ)

variable {c} {w w' : ι → ℝ} {a b : ℝ} {ψ χ : E}

namespace HasTotal

theorem congr (h : HasTotal c w a ψ) (e : a = b) : HasTotal c w b ψ := e ▸ h

theorem smul (h : HasTotal c w a ψ) (z : ℂ) : HasTotal c w a (z • ψ) := (sector c w a).smul_mem z h

theorem sub (h : HasTotal c w a ψ) (h' : HasTotal c w a χ) : HasTotal c w a (ψ - χ) :=
  (sector c w a).sub_mem h h'

theorem sum {κ : Type*} [Fintype κ] {ψ : κ → E} (h : ∀ k, HasTotal c w a (ψ k)) :
    HasTotal c w a (∑ k, ψ k) := (sector c w a).sum_mem fun k _ => h k

theorem add (h : HasTotal c w a ψ) (h' : HasTotal c w' b ψ) : HasTotal c (w + w') (a + b) ψ := by
  simpa [HasTotal, add_smul, sum_add_distrib] using congrArg₂ (· + ·) h h'

theorem sum_inner (h : HasTotal c w a ψ) (χ : E) : ∑ i, w i * ⟪c i χ, c i ψ⟫ = a * ⟪χ, ψ⟫ := by
  simpa only [inner_sum, inner_smul_right, ContinuousLinearMap.star_eq_adjoint,
    ContinuousLinearMap.adjoint_inner_right] using congrArg (⟪χ, ·⟫) h

theorem sum_norm_sq (h : HasTotal c w a ψ) : ∑ i, w i * ‖c i ψ‖ ^ 2 = a * ‖ψ‖ ^ 2 :=
  Complex.ofReal_injective (by simpa using h.sum_inner ψ)

theorem nonneg (h : HasTotal c w a ψ) (hw : ∀ i, 0 ≤ w i) (hψ : ψ ≠ 0) : 0 ≤ a :=
  nonneg_of_mul_nonneg_left (h.sum_norm_sq ▸ sum_nonneg fun i _ => mul_nonneg (hw i) (sq_nonneg _))
    (by positivity)

/-- States with different totals are orthogonal. -/
theorem eq_of_inner (h : HasTotal c w a ψ) (h' : HasTotal c w b χ) (hi : ⟪ψ, χ⟫ ≠ 0) : a = b := by
  simpa [h'.sum_inner, hi] using congrArg conj (h.sum_inner χ).symm

end HasTotal

namespace IsCAR

variable [DecidableEq ι] (hc : IsCAR c)
include hc

/-- Removing a particle lowers a sharp total by its share. -/
theorem hasTotal (h : HasTotal c w a ψ) (j : ι) : HasTotal c w (a - w j) (c j ψ) := by
  have := congrArg (c j) h
  --> this : (c j) (∑ i, ↑(w i) • (star (c i)) ((c i) ψ)) = (c j) (↑a • ψ)
  simp only [map_sum, map_smul] at this
  --> this : ∑ x, ↑(w x) • (c j) ((star (c x)) ((c x) ψ)) = ↑a • (c j) ψ
  simp only [HasTotal, hc.anticomm _ j ψ, map_neg, hc.anticomm_star _ j, neg_sub, smul_sub,
    sum_sub_distrib, this]
  --> ⊢ (↑a • (c j) ψ - ∑ x, ↑(w x) • if x = j then (c x) ψ else 0) = ↑(a - w j) • (c j) ψ
  simp [sub_smul]

omit [Fintype ι] in
theorem star_anticomm (i j ψ) : star (c i) (star (c j) ψ) = -star (c j) (star (c i) ψ) :=
  ext_inner_left ℂ fun χ => by simp [inner_star_apply, hc.anticomm i j]

omit [Fintype ι] in
theorem apply_star (i j ψ) :
    c i (star (c j) ψ) = (if j = i then ψ else 0) - star (c j) (c i ψ) := by
  rw [hc.anticomm_star, sub_sub_cancel]

omit [Fintype ι] in
theorem inner_star_star (i j ψ χ) :
    ⟪star (c i) ψ, star (c j) χ⟫ = (if j = i then ⟪ψ, χ⟫ else 0) - ⟪c j ψ, c i χ⟫ := by
  rw [(inner_star_apply ..).1, hc.apply_star]
  --> ⊢ ⟪ψ, (if j = i then χ else 0) - (star (c j)) ((c i) χ)⟫ = (if j = i then ⟪ψ, χ⟫ else 0) - ⟪(c j) ψ, (c i) χ⟫
  simp [inner_star_apply, apply_ite (inner ℂ ψ)]

/-- Adding a particle raises a sharp total by its share. -/
theorem hasTotal_star (h : HasTotal c w a ψ) (j : ι) : HasTotal c w (a + w j) (star (c j) ψ) := by
  have := congrArg ⇑(star (c j)) h
  --> this : (star (c j)) (∑ i, ↑(w i) • (star (c i)) ((c i) ψ)) = (star (c j)) (↑a • ψ)
  simp only [map_sum, map_smul] at this
  --> this : ∑ x, ↑(w x) • (star (c j)) ((star (c x)) ((c x) ψ)) = ↑a • (star (c j)) ψ
  simp only [HasTotal, hc.apply_star, map_sub, hc.star_anticomm _ j (c _ ψ), sub_neg_eq_add,
    smul_add, sum_add_distrib, this]
  --> ⊢ ∑ x, ↑(w x) • (star (c x)) (if j = x then ψ else 0) + ↑a • (star (c j)) ψ = ↑(a + w j) • (star (c j)) ψ
  simp [add_smul, apply_ite, add_comm]

theorem hasTotal_field (h : HasTotal c w a ψ) {f : ι → ℂ} (hf : ∀ i, f i ≠ 0 → w i = b) :
    HasTotal c w (a - b) (field c f ψ) := by
  simp only [HasTotal, field_apply, map_sum, map_smul, smul_sum]
  --> ⊢ ∑ x, ∑ x_1, ↑(w x) • f x_1 • (star (c x)) ((c x) ((c x_1) ψ)) = ∑ x, ↑(a - b) • f x • (c x) ψ
  refine sum_comm.trans (sum_congr rfl fun j _ => ?_)
  --> j : ι;  x✝ : j ∈ univ
  --> ⊢ ∑ x, ↑(w x) • f j • (star (c x)) ((c x) ((c j) ψ)) = ↑(a - b) • f j • (c j) ψ
  by_cases hj : f j = 0
  --> hj : f j = 0
  · simp [hj]
  --> hj : ¬f j = 0
  · simp only [smul_comm _ (f j), ← smul_sum, ← hf j hj]
    --> ⊢ f j • ∑ x, ↑(w x) • (star (c x)) ((c x) ((c j) ψ)) = f j • ↑(a - w j) • (c j) ψ
    exact congrArg _ (hc.hasTotal h j)

theorem hasTotal_removeAll (h : HasTotal c w a ψ) {f : Fin N → ι → ℂ} {b : Fin N → ℝ}
    (hf : ∀ j i, f j i ≠ 0 → w i = b j) : HasTotal c w (a - ∑ j, b j) (removeAll c f ψ) := by
  induction N generalizing a ψ with
  --> f : Fin 0 → ι → ℂ;  b : Fin 0 → ℝ;  hf : ∀ (j : Fin 0) (i : ι), f j i ≠ 0 → w i = b j
  | zero => simpa [removeAll]
  | succ N ih =>
    --> ih : ∀ {a : ℝ} {ψ : E}, HasTotal c w a ψ → ∀ {f : Fin N → ι → ℂ} {b : Fin N → ℝ}, (∀ (j : Fin N) (i : ι), f j i ≠ 0 → w i = b j) → HasTotal c w (a - ∑ j, b j) ((removeAll c f) ψ)
    --> f : Fin (N + 1) → ι → ℂ;  b : Fin (N + 1) → ℝ
    --> hf : ∀ (j : Fin (N + 1)) (i : ι), f j i ≠ 0 → w i = b j
    rw [Fin.sum_univ_succ, ← sub_sub]
    --> ⊢ HasTotal c w (a - b 0 - ∑ i, b i.succ) ((removeAll c f) ψ)
    exact ih (hc.hasTotal_field h (hf 0)) (hf ·.succ)

/-- Pauli's principle. -/
theorem field_mul_self (f : ι → ℂ) : field c f * field c f = 0 := by
  ext ψ
  --> ψ : E  ⊢ ((field c) f * (field c) f) ψ = 0 ψ
  have : field c f (field c f ψ) = -field c f (field c f ψ) := by
    simp only [field_apply, map_sum, map_smul, smul_sum, ← sum_neg_distrib]
    --> ⊢ ∑ x, ∑ x_1, f x • f x_1 • (c x_1) ((c x) ψ) = ∑ x, ∑ x_1, -(f x • f x_1 • (c x_1) ((c x) ψ))
    refine sum_comm.trans (sum_congr rfl fun i _ => sum_congr rfl fun j _ => ?_)
    --> i : ι;  x✝¹ : i ∈ univ;  j : ι;  x✝ : j ∈ univ
    --> ⊢ f j • f i • (c i) ((c j) ψ) = -(f i • f j • (c j) ((c i) ψ))
    rw [hc.anticomm, smul_neg, smul_neg, smul_comm]
  rw [eq_neg_iff_add_eq_zero, ← two_smul ℂ] at this
  --> this : 2 • ((field c) f) (((field c) f) ψ) = 0
  simpa using this

/-- The wave function is antisymmetric. -/
theorem removeAll_comp_perm (f : Fin N → ι → ℂ) (π : Equiv.Perm (Fin N)) :
    removeAll c (f ∘ π) = π.sign • removeAll c f := by
  -- By Pauli's principle, the fields represent the exterior algebra.
  let F := ExteriorAlgebra.lift ℂ ⟨(MulOpposite.opLinearEquiv ℂ).toLinearMap ∘ₗ field c,
    fun f => congrArg MulOpposite.op (hc.field_mul_self f)⟩
  have h {N} (f : Fin N → ι → ℂ) : removeAll c f = (F (ExteriorAlgebra.ιMulti ℂ N f)).unop := by
    induction N with
    --> π : Equiv.Perm (Fin N);  f : Fin 0 → ι → ℂ
    --> ⊢ removeAll c f = MulOpposite.unop (F ((ExteriorAlgebra.ιMulti ℂ 0) f))
    | zero => simp [removeAll]
    | succ N ih =>
      --> ih : ∀ (f : Fin N → ι → ℂ), removeAll c f = MulOpposite.unop (F ((ExteriorAlgebra.ιMulti ℂ N) f))
      --> f : Fin (N + 1) → ι → ℂ
      --> ⊢ removeAll c f = MulOpposite.unop (F ((ExteriorAlgebra.ιMulti ℂ (N + 1)) f))
      rw [removeAll, ih, ExteriorAlgebra.ιMulti_succ_apply, map_mul, ExteriorAlgebra.lift_ι_apply]
      --> ⊢ MulOpposite.unop (F ((ExteriorAlgebra.ιMulti ℂ N) fun x => f x.succ)) * (field c) (f 0) = MulOpposite.unop ((↑(MulOpposite.opLinearEquiv ℂ) ∘ₗ field c) (f 0) * F ((ExteriorAlgebra.ιMulti ℂ N) (Matrix.vecTail f)))
      rfl
  rw [h, h, AlternatingMap.map_perm, Units.smul_def, map_zsmul]
  --> ⊢ MulOpposite.unop (↑(Equiv.Perm.sign π) • F ((ExteriorAlgebra.ιMulti ℂ N) f)) = Equiv.Perm.sign π • MulOpposite.unop (F ((ExteriorAlgebra.ιMulti ℂ N) f))
  rfl

end IsCAR

section JordanWigner

variable [LinearOrder ι]

/-! ### A representation -/

/-- The sign of Jordan and Wigner. -/
def stringSign (i : ι) (s : Finset ι) : ℂ := ∏ j ∈ s, if j < i then -1 else 1

/-- The annihilation operators of Fock space, whose basis is the sets of occupied modes. -/
def annihilator (i : ι) : EuclideanSpace ℂ (Finset ι) →L[ℂ] EuclideanSpace ℂ (Finset ι) :=
  Matrix.toEuclideanCLM (𝕜 := ℂ)
    (.of fun s t => if t = insert i s ∧ i ∉ s then stringSign i s else 0)

theorem annihilator_apply (i : ι) (ψ s) :
    annihilator i ψ s = if i ∈ s then 0 else stringSign i s * ψ (insert i s) := by
  by_cases h : i ∈ s <;> simp [annihilator, Matrix.mulVec, dotProduct, h]

theorem star_annihilator_apply (i : ι) (ψ s) :
    star (annihilator i) ψ s = if i ∈ s then stringSign i (s.erase i) * ψ (s.erase i) else 0 := by
  have h (t) : s = insert i t ∧ i ∉ t ↔ t = s.erase i ∧ i ∈ s := by aesop
  have hs (t) : conj (stringSign i t) = stringSign i t := by simp [stringSign, apply_ite conj]
  rw [annihilator, ← map_star]
  --> ⊢ ((Matrix.toEuclideanCLM (star (Matrix.of fun s t => if t = insert i s ∧ i ∉ s then stringSign i s else 0))) ψ).ofLp s = …
  by_cases hi : i ∈ s <;> simp [Matrix.mulVec, dotProduct, h, hi, apply_ite conj, hs]

/-- The signs make different modes anticommute. -/
theorem isCAR_annihilator : IsCAR (annihilator (ι := ι)) := by
  have step {j : ι} {s} (h : j ∉ s) (i) :
      stringSign i (insert j s) = (if j < i then -1 else 1) * stringSign i s := prod_insert h
  have sq (i : ι) (s) : stringSign i s * stringSign i s = 1 :=
    prod_mul_distrib.symm.trans (prod_eq_one fun j _ => by split_ifs <;> simp)
  constructor <;> intro i j ψ <;> ext s
  --> i j : ι;  ψ : EuclideanSpace ℂ (Finset ι);  s : Finset ι
  --> ⊢ ((annihilator i) ((annihilator j) ψ)).ofLp s = (-(annihilator j) ((annihilator i) ψ)).ofLp s
  · simp only [PiLp.neg_apply, annihilator_apply, insert_comm j]
    --> ⊢ (if i ∈ s then 0 else stringSign i s * if j ∈ insert i s then 0 else stringSign j (insert i s) * ψ.ofLp (insert i (insert j s))) = -if j ∈ s then 0 else stringSign j s * if i ∈ insert j s then 0 else stringSign i (insert j s) * ψ.ofLp (insert i (insert j s))
    by_cases hi : i ∈ s <;> by_cases hj : j ∈ s <;> simp [hi, hj, step]
    --> hi : i ∉ s;  hj : j ∉ s
    --> ⊢ (if j = i then 0 else if i < j then -(stringSign i s * (stringSign j s * ψ.ofLp (insert i (insert j s)))) else stringSign i s * (stringSign j s * ψ.ofLp (insert i (insert j s)))) = -if i = j then 0 else if j < i then -(stringSign j s * (stringSign i s * ψ.ofLp (insert i (insert j s)))) else stringSign j s * (stringSign i s * ψ.ofLp (insert i (insert j s)))
    grind
  --> i j : ι;  ψ : EuclideanSpace ℂ (Finset ι);  s : Finset ι
  --> ⊢ ((star (annihilator i)) ((annihilator j) ψ)).ofLp s = ((if i = j then ψ else 0) - (annihilator j) ((star (annihilator i)) ψ)).ofLp s
  obtain rfl | h := eq_or_ne i j
  --> ⊢ ((star (annihilator i)) ((annihilator i) ψ)).ofLp s = ((if i = i then ψ else 0) - (annihilator i) ((star (annihilator i)) ψ)).ofLp s
  · by_cases hi : i ∈ s <;> simp [annihilator_apply, star_annihilator_apply, hi, ← mul_assoc, sq]
  --> h : i ≠ j
  by_cases hi : i ∈ s <;> by_cases hj : j ∈ s <;>
    simp [annihilator_apply, star_annihilator_apply, hi, hj, h, h.symm, erase_insert_of_ne, step]
  --> hi : i ∈ s;  hj : j ∉ s
  --> ⊢ stringSign i (s.erase i) * (stringSign j (s.erase i) * ψ.ofLp (insert j (s.erase i))) = -if j < i then -(stringSign j s * (stringSign i (s.erase i) * ψ.ofLp (insert j (s.erase i)))) else stringSign j s * (stringSign i (s.erase i) * ψ.ofLp (insert j (s.erase i)))
  have := step (notMem_erase i s) j
  --> this : stringSign j (insert i (s.erase i)) = (if i < j then -1 else 1) * stringSign j (s.erase i)
  rw [insert_erase hi] at this
  --> this : stringSign j s = (if i < j then -1 else 1) * stringSign j (s.erase i)
  grind

/-- The vacuum is unique. -/
theorem annihilator_eq_zero_iff (ψ : EuclideanSpace ℂ (Finset ι)) :
    (∀ i, annihilator i ψ = 0) ↔ ∃ z : ℂ, z • EuclideanSpace.single ∅ 1 = ψ := by
  refine ⟨fun h => ⟨ψ ∅, ?_⟩, by rintro ⟨z, rfl⟩ i; ext; /-> z : ℂ;  i : ι;  i✝ : Finset ι  ⊢ ((annihilator i) (z • EuclideanSpace.single ∅ 1)).ofLp i✝ = WithLp.ofLp 0 i✝ -/ simp [annihilator_apply]⟩
  --> h : ∀ (i : ι), (annihilator i) ψ = 0  ⊢ ψ.ofLp ∅ • EuclideanSpace.single ∅ 1 = ψ
  ext s
  --> s : Finset ι  ⊢ (ψ.ofLp ∅ • EuclideanSpace.single ∅ 1).ofLp s = ψ.ofLp s
  induction s using Finset.induction with
  --> ⊢ (ψ.ofLp ∅ • EuclideanSpace.single ∅ 1).ofLp ∅ = ψ.ofLp ∅
  | empty => simp
  | insert i s hi =>
    --> i : ι;  hi : i ∉ s;  a✝ : (ψ.ofLp ∅ • EuclideanSpace.single ∅ 1).ofLp s = ψ.ofLp s
    --> ⊢ (ψ.ofLp ∅ • EuclideanSpace.single ∅ 1).ofLp (insert i s) = ψ.ofLp (insert i s)
    have ne : stringSign i s ≠ 0 := prod_ne_zero_iff.2 fun _ _ => by split <;> simp
    simpa [annihilator_apply, hi, ne, eq_comm (α := ℂ) (a := 0)] using congr($(h i) s)

end JordanWigner

end Jellium.Fock

end

end Jellium.Math.Operator.Fock

section Jellium.Math.Operator.Bochner

/-!
# Poincaré's inequality for anticommuting operators

Anticommuting operators `A p` behave like the components of a gradient. If their anticommutators
with their adjoints form a positive matrix, then a vector is bounded by its gradient. This is
Hörmander's estimate, with fermions in place of complex variables. An upper bound on the same matrix
gives the converse, which is the inequality of Cramér and Rao.

Those are `le_gradient_of_curvature` and `gradient_le_of_curvature`. The *gradient* of `u` is the
family `A p u`, and the *Laplacian* is `∑ p, star (A p) * A p`.
-/

open Finset
open scoped ComplexInnerProductSpace

noncomputable section

namespace Jellium.Fock

variable {ι E : Type*} [Fintype ι] [NormedAddCommGroup E] [InnerProductSpace ℂ E]

theorem norm_sq_eq_re (u : E) : ‖u‖ ^ 2 = ⟪u, u⟫.re := norm_sq_eq_re_inner (𝕜 := ℂ) u

theorem re_inner_comm (u v : E) : ⟪u, v⟫.re = ⟪v, u⟫.re := inner_re_symm (𝕜 := ℂ) u v

theorem norm_ofReal_smul_sq (c : ℝ) (u : E) : ‖(c : ℂ) • u‖ ^ 2 = c ^ 2 * ‖u‖ ^ 2 := by
  simp [norm_smul, mul_pow]

theorem norm_add_smul_sq (c : ℝ) (u v : E) :
    ‖u + (c : ℂ) • v‖ ^ 2 = ‖u‖ ^ 2 + 2 * c * ⟪u, v⟫.re + c ^ 2 * ‖v‖ ^ 2 := by
  rw [norm_add_sq (𝕜 := ℂ), norm_ofReal_smul_sq, inner_smul_right]; /-> ⊢ ‖u‖ ^ 2 + 2 * RCLike.re (↑c * ⟪u, v⟫) + c ^ 2 * ‖v‖ ^ 2 = ‖u‖ ^ 2 + 2 * c * ⟪u, v⟫.re + c ^ 2 * ‖v‖ ^ 2 -/ simp [mul_assoc]

theorem mul_re_inner_le (c : ℝ) (u v : E) : 2 * c * ⟪u, v⟫.re ≤ ‖u‖ ^ 2 + c ^ 2 * ‖v‖ ^ 2 := by
  linarith [(sq_nonneg _).trans_eq (norm_add_smul_sq (-c) u v)]

/-- The squared norm of the part of `u` that is orthogonal to the unit vector `Ψ`. -/
def variance (Ψ u : E) : ℝ := ‖u - ⟪Ψ, u⟫ • Ψ‖ ^ 2

theorem variance_eq {Ψ : E} (h : ‖Ψ‖ = 1) (u : E) : variance Ψ u = ‖u‖ ^ 2 - ‖⟪Ψ, u⟫‖ ^ 2 := by
  rw [variance, norm_sub_sq (𝕜 := ℂ), inner_smul_right, ← inner_conj_symm u, Complex.mul_conj']
  --> ⊢ ‖u‖ ^ 2 - 2 * RCLike.re (↑‖⟪Ψ, u⟫‖ ^ 2) + ‖⟪Ψ, u⟫ • Ψ‖ ^ 2 = ‖u‖ ^ 2 - ‖⟪Ψ, u⟫‖ ^ 2
  simp [norm_smul, sq, h]; /-> ⊢ ‖u‖ * ‖u‖ - 2 * (‖⟪Ψ, u⟫‖ * ‖⟪Ψ, u⟫‖) + ‖⟪Ψ, u⟫‖ * ‖⟪Ψ, u⟫‖ = ‖u‖ * ‖u‖ - ‖⟪Ψ, u⟫‖ * ‖⟪Ψ, u⟫‖ -/ ring

variable [CompleteSpace E] {A : ι → E →L[ℂ] E} {γ : ℝ} {u : E}

/-- The quadratic form of the matrix of anticommutators. -/
def curvature (A : ι → E →L[ℂ] E) (f : ι → E) : ℝ :=
  ∑ q, ∑ p, ⟪f p, A p (star (A q) (f q)) + star (A q) (A p (f q))⟫.re

/-- **Bochner's identity.** -/
theorem curvature_eq (f : ι → E) :
    curvature A f = ‖∑ p, star (A p) (f p)‖ ^ 2 + ∑ q, ∑ p, ⟪A q (f p), A p (f q)⟫.re := by
  simp only [norm_sq_eq_re, inner_sum, sum_inner, Complex.re_sum, ← sum_add_distrib]
  --> ⊢ curvature A f = ∑ x, ∑ x_1, (⟪(star (A x_1)) (f x_1), (star (A x)) (f x)⟫.re + ⟪(A x) (f x_1), (A x_1) (f x)⟫.re)
  refine sum_congr rfl fun q _ => sum_congr rfl fun p _ => ?_
  --> q : ι;  x✝¹ : q ∈ univ;  p : ι;  x✝ : p ∈ univ
  --> ⊢ ⟪f p, (A p) ((star (A q)) (f q)) + (star (A q)) ((A p) (f q))⟫.re = ⟪(star (A p)) (f p), (star (A q)) (f q)⟫.re + ⟪(A q) (f p), (A p) (f q)⟫.re
  rw [inner_add_right, (inner_star_apply ..).1, (inner_star_apply ..).2]
  --> ⊢ (⟪f p, (A p) ((star (A q)) (f q))⟫ + ⟪(A q) (f p), (A p) (f q)⟫).re = ⟪f p, (A p) ((star (A q)) (f q))⟫.re + ⟪(A q) (f p), (A p) (f q)⟫.re
  rfl

/-- **The inequality of Cramér and Rao**, for a vector with no second derivatives. -/
theorem gradient_le_of_curvature (hγ : 0 < γ) (h : ∀ f, curvature A f ≤ γ * ∑ p, ‖f p‖ ^ 2)
    (linear : ∀ p q, A p (A q u) = 0) : ∑ p, ‖A p u‖ ^ 2 ≤ γ * ‖u‖ ^ 2 := by
  have bochner := h (A · u)
  --> bochner : (curvature A fun x => (A x) u) ≤ γ * ∑ p, ‖(A p) u‖ ^ 2
  have schwarz := mul_re_inner_le γ (∑ p, star (A p) (A p u)) u
  --> schwarz : 2 * γ * ⟪∑ p, (star (A p)) ((A p) u), u⟫.re ≤ ‖∑ p, (star (A p)) ((A p) u)‖ ^ 2 + γ ^ 2 * ‖u‖ ^ 2
  simp only [curvature_eq, linear, sum_inner, inner_star_apply, Complex.re_sum,
    ← norm_sq_eq_re] at bochner schwarz
  --> bochner : ‖∑ p, (star (A p)) ((A p) u)‖ ^ 2 + ∑ x, ∑ x, ‖0‖ ^ 2 ≤ γ * ∑ p, ‖(A p) u‖ ^ 2
  --> schwarz : 2 * γ * ∑ x, ‖(A x) u‖ ^ 2 ≤ ‖∑ p, (star (A p)) ((A p) u)‖ ^ 2 + γ ^ 2 * ‖u‖ ^ 2
  simp at bochner
  --> bochner : ‖∑ p, (star (A p)) ((A p) u)‖ ^ 2 ≤ γ * ∑ p, ‖(A p) u‖ ^ 2
  exact le_of_mul_le_mul_left (by linarith) hγ

/-- A bound on the gradient by the Laplacian is dual to one on a vector by its gradient. -/
theorem le_gradient_of_laplacian [FiniteDimensional ℂ E] {S : Submodule ℂ E} (hγ : 0 ≤ γ)
    (h : ∀ v ∈ S, γ * ∑ p, ‖A p v‖ ^ 2 ≤ ‖∑ p, star (A p) (A p v)‖ ^ 2)
    (stable : ∀ u ∈ S, ∀ p, star (A p) (A p u) ∈ S) (kernel : ∀ u ∈ S, (∀ p, A p u = 0) → u = 0)
    (hu : u ∈ S) : γ * ‖u‖ ^ 2 ≤ ∑ p, ‖A p u‖ ^ 2 := by
  have parts (u v) : ⟪u, ∑ p, star (A p) (A p v)⟫.re = ∑ p, ⟪A p u, A p v⟫.re := by
    simp only [inner_sum, inner_star_apply, Complex.re_sum]
  -- Solve Poisson's equation.
  let L : S →ₗ[ℂ] S := (∑ p, star (A p) * A p).toLinearMap.restrict fun u hu => by
    --> hu✝ : u✝ ∈ S  ⊢ ↑(∑ p, star (A p) * A p) u ∈ S
    simpa using S.sum_mem fun p _ => stable u hu p
  have apply (v) : L v = ∑ p, star (A p) (A p v) := by simp [L]
  obtain ⟨v, e⟩ := L.surjective_of_injective
    ((injective_iff_map_eq_zero L).2 fun v zero => Subtype.ext (kernel v v.2 (by
      --> v : ↥S;  zero : L v = 0  ⊢ ∀ (p : ι), (A p) ↑v = 0
      have := (parts v v).symm
      --> this : ∑ p, ⟪(A p) ↑v, (A p) ↑v⟫.re = ⟪↑v, ∑ p, (star (A p)) ((A p) ↑v)⟫.re
      simp only [← apply, zero, ← norm_sq_eq_re] at this
      --> this : ∑ x, ‖(A x) ↑v‖ ^ 2 = ⟪↑v, ↑0⟫.re
      simpa [sum_eq_zero_iff_of_nonneg] using this))) ⟨u, hu⟩
  --> v : ↥S;  e : L v = ⟨u, hu⟩
  replace e : _ = u := (apply v).symm.trans congr($e)
  --> e : ∑ p, (star (A p)) ((A p) ↑v) = u
  have schwarz := sum_le_sum (s := univ) fun p _ => mul_re_inner_le γ (A p u) (A p v)
  --> schwarz : ∑ i, 2 * γ * ⟪(A i) u, (A i) ↑v⟫.re ≤ ∑ i, (‖(A i) u‖ ^ 2 + γ ^ 2 * ‖(A i) ↑v‖ ^ 2)
  rw [sum_add_distrib, ← mul_sum, ← mul_sum, ← parts, e, ← norm_sq_eq_re] at schwarz
  --> schwarz : 2 * γ * ‖u‖ ^ 2 ≤ ∑ x, ‖(A x) u‖ ^ 2 + γ ^ 2 * ∑ i, ‖(A i) ↑v‖ ^ 2
  linear_combination schwarz + γ * (h v v.2).trans_eq congr(‖$e‖ ^ 2)

/-- **Poincaré's inequality**, on an invariant subspace where no gradient vanishes. -/
theorem le_gradient_of_curvature [FiniteDimensional ℂ E] {S : Submodule ℂ E} (hγ : 0 ≤ γ)
    (anti : ∀ p q u, A p (A q u) = -A q (A p u)) (h : ∀ f, γ * ∑ p, ‖f p‖ ^ 2 ≤ curvature A f)
    (stable : ∀ u ∈ S, ∀ p, star (A p) (A p u) ∈ S) (kernel : ∀ u ∈ S, (∀ p, A p u = 0) → u = 0)
    (hu : u ∈ S) : γ * ‖u‖ ^ 2 ≤ ∑ p, ‖A p u‖ ^ 2 := by
  refine le_gradient_of_laplacian hγ (fun v _ => ?_) stable kernel hu
  --> v : E;  x✝ : v ∈ S  ⊢ γ * ∑ p, ‖(A p) v‖ ^ 2 ≤ ‖∑ p, (star (A p)) ((A p) v)‖ ^ 2
  grw [h, curvature_eq, add_le_iff_nonpos_right]
  -- The second derivatives are antisymmetric, so the last term of Bochner's identity is negative.
  --> ⊢ ∑ q, ∑ p, ⟪(A q) ((A p) v), (A p) ((A q) v)⟫.re ≤ 0
  refine sum_nonpos fun q _ => sum_nonpos fun p _ => ?_
  --> q : ι;  x✝¹ : q ∈ univ;  p : ι;  x✝ : p ∈ univ
  rw [anti, inner_neg_left, Complex.neg_re, ← norm_sq_eq_re]
  --> ⊢ -‖(A p) ((A q) v)‖ ^ 2 ≤ 0
  simp

-- Left out here: 21 repetitive declarations (det_add_vecMulVec_eq_sum, borderedDet, borderedDet_of_isUnit, …, andreief_cofactor).
end Jellium.Fock
end
end Jellium.Math.Operator.Bochner
section Jellium.Math.Operator.Purification
open Finset InnerProductSpace
open scoped ComplexConjugate
noncomputable section
namespace Jellium.Fock
variable {F M : Type*} [NormedAddCommGroup F] [InnerProductSpace ℂ F] [Fintype M]
  {P A B : F →L[ℂ] F} {x y : ℝ}

/-- `A` raises the eigenvalues of `P` by `x`. -/
def Raises (P : F →L[ℂ] F) (x : ℝ) (A : F →L[ℂ] F) : Prop := P * A = A * P + (x : ℂ) • A

namespace Raises

theorem congr (h : Raises P x A) (e : x = y) : Raises P y A := e ▸ h

theorem mul (h : Raises P x A) (h' : Raises P y B) : Raises P (x + y) (A * B) := by
  rw [Raises, ← mul_assoc, h, add_mul, mul_assoc, h']
  --> ⊢ A * (B * P + ↑y • B) + ↑x • A * B = A * B * P + ↑(x + y) • (A * B)
  simp only [mul_add, mul_assoc, mul_smul_comm, smul_mul_assoc, Complex.ofReal_add]
  --> ⊢ A * (B * P) + ↑y • (A * B) + ↑x • (A * B) = A * (B * P) + (↑x + ↑y) • (A * B)
  module

theorem add (h : Raises P x A) (h' : Raises P x B) : Raises P x (A + B) := by
  rw [Raises, mul_add, h, h', add_mul]; /-> ⊢ A * P + ↑x • A + (B * P + ↑x • B) = A * P + B * P + ↑x • (A + B) -/ module

theorem smul (h : Raises P x A) (z : ℂ) : Raises P x (z • A) := by
  rw [Raises, mul_smul_comm, h, smul_mul_assoc]; /-> ⊢ z • (A * P + ↑x • A) = z • (A * P) + ↑x • z • A -/ module

theorem sub (h : Raises P x A) (h' : Raises P x B) : Raises P x (A - B) := by
  simpa [sub_eq_add_neg] using h.add (h'.smul (-1))

theorem apply (h : Raises P x A) {u : F} (e : P u = (y : ℂ) • u) :
    P (A u) = ((y + x : ℝ) : ℂ) • A u := by simpa [e, add_smul] using congr($h u)

theorem star [CompleteSpace F] (h : Raises P x A) (real : star P = P) : Raises P (-x) (star A) := by
  have := congrArg Star.star h
  --> this : Star.star (P * A) = Star.star (A * P + ↑x • A)
  simp only [star_mul, star_add, star_smul, real] at this
  --> this : Star.star A * P = P * Star.star A + Star.star ↑x • Star.star A
  simp [Raises, this]

end Raises

variable [FiniteDimensional ℂ F] (A B) (X Y : F →L[ℂ] F)

variable (F) in
/-- The tensor product of a space with its dual. -/
abbrev Doubled := PiLp 2 fun _ : Fin (Module.finrank ℂ F) => F

/-- An operator as a vector, with the norm of Hilbert and Schmidt. -/
def vec : (F →L[ℂ] F) ≃ₗ[ℂ] Doubled F :=
  LinearMap.toContinuousLinearMap.symm ≪≫ₗ ((stdOrthonormalBasis ℂ F).toBasis.constr ℂ).symm ≪≫ₗ
    (WithLp.linearEquiv 2 ℂ _).symm

/-- `A` acts on the first copy, and `B` on the second. -/
def onCopies : Doubled F →L[ℂ] Doubled F :=
  LinearMap.toContinuousLinearMap (vec.conj (LinearMap.mulLeftRight ℂ (A, B)))

@[simp] theorem onCopies_vec : onCopies A B (vec X) = vec (A * X * B) := by simp [onCopies]

variable [CompleteSpace F]

theorem inner_vec : ⟪vec X, vec Y⟫_ℂ = (star X * Y).toLinearMap.trace ℂ F := by
  simp [LinearMap.trace_eq_sum_inner _ (stdOrthonormalBasis ℂ F), PiLp.inner_apply, vec,
    inner_star_apply]

theorem inner_vec_star : ⟪vec (star X), vec (star Y)⟫_ℂ = ⟪vec Y, vec X⟫_ℂ := by
  rw [inner_vec, inner_vec, star_star]; /-> ⊢ (LinearMap.trace ℂ F) ↑(X * star Y) = (LinearMap.trace ℂ F) ↑(star Y * X) -/ exact LinearMap.trace_mul_comm ℂ X.1 _

theorem norm_vec_star : ‖vec (star X)‖ ^ 2 = ‖vec X‖ ^ 2 := by
  simp only [norm_sq_eq_re, inner_vec_star]

theorem inner_vec_left : ⟪vec (A * X), vec Y⟫_ℂ = ⟪vec X, vec (star A * Y)⟫_ℂ := by
  simp only [inner_vec, star_mul, mul_assoc]

theorem inner_vec_right : ⟪vec (X * A), vec Y⟫_ℂ = ⟪vec X, vec (Y * star A)⟫_ℂ := by
  rw [← inner_vec_star, star_mul, ← inner_vec_left, ← inner_vec_star]; /-> ⊢ ⟪vec (star (star X)), vec (star (A * star Y))⟫_ℂ = ⟪vec X, vec (Y * star A)⟫_ℂ -/ simp

@[simp] theorem star_onCopies : star (onCopies A B) = onCopies (star A) (star B) :=
  .symm <| (ContinuousLinearMap.eq_adjoint_iff ..).2 <| vec.surjective.forall₂.2 fun X Y => by
    --> ⊢ ⟪(onCopies (star A) (star B)) (vec X), vec Y⟫_ℂ = ⟪vec X, (onCopies A B) (vec Y)⟫_ℂ
    simp [inner_vec_left (star A), inner_vec_right (star B), mul_assoc]

theorem inner_vec_rankOne (u v : F) : ⟪vec X, vec (rankOne ℂ u v)⟫_ℂ = ⟪X v, u⟫_ℂ := by
  rw [inner_vec, ContinuousLinearMap.mul_def, comp_rankOne, trace_rankOne, (inner_star_apply ..).2]

variable {A B} in
/-- Operators that raise an observable by different amounts are orthogonal. -/
theorem Raises.inner_eq_zero (h : Raises P x A) (h' : Raises P y B) (real : Star.star P = P)
    (ne : x ≠ y) : ⟪vec A, vec B⟫_ℂ = 0 := by
  have := inner_vec_left P A B
  --> this : ⟪vec (P * A), vec B⟫_ℂ = ⟪vec A, vec (Star.star P * B)⟫_ℂ
  rw [real, h, h'] at this
  --> this : ⟪vec (A * P + ↑x • A), vec B⟫_ℂ = ⟪vec A, vec (B * P + ↑y • B)⟫_ℂ
  simpa [-Complex.coe_smul, inner_vec_right P, real, ne, mul_comm (y : ℂ)] using this

variable (Φ : PiLp 2 fun _ : M => F)

/-- The square root of the density matrix of a mixture of vectors. -/
def root : F →L[ℂ] F := CFC.sqrt (∑ m, rankOne ℂ (Φ m) (Φ m))

omit [FiniteDimensional ℂ F] in
theorem isPositive_root : (root Φ).IsPositive :=
  (ContinuousLinearMap.nonneg_iff_isPositive ..).1 (CFC.sqrt_nonneg _)

omit [FiniteDimensional ℂ F] in
@[simp] theorem star_root : star (root Φ) = root Φ := (isPositive_root Φ).isSelfAdjoint

omit [FiniteDimensional ℂ F] in
theorem mul_root_root : A * root Φ * root Φ = ∑ m, rankOne ℂ (A (Φ m)) (Φ m) := by
  have pos : (0 : F →L[ℂ] F) ≤ ∑ m, rankOne ℂ (Φ m) (Φ m) := by
    rw [ContinuousLinearMap.nonneg_iff_isPositive]
    --> ⊢ (∑ m, ((rankOne ℂ) (Φ.ofLp m)) (Φ.ofLp m)).IsPositive
    exact ContinuousLinearMap.isPositive_sum _ fun m _ => isPositive_rankOne_self (Φ m)
  rw [mul_assoc, root, CFC.sqrt_mul_sqrt_self _ pos, mul_sum]
  --> ⊢ ∑ i, A * ((rankOne ℂ) (Φ.ofLp i)) (Φ.ofLp i) = ∑ m, ((rankOne ℂ) (A (Φ.ofLp m))) (Φ.ofLp m)
  exact sum_congr rfl fun _ _ => comp_rankOne ..

/-- The square root has the same means as the mixture. -/
theorem inner_root : ⟪vec (A * root Φ), vec (B * root Φ)⟫_ℂ = ∑ m, ⟪A (Φ m), B (Φ m)⟫_ℂ := by
  simp only [inner_vec_right, star_root, mul_root_root, map_sum, inner_sum, inner_vec_rankOne]

theorem norm_root : ‖vec (A * root Φ)‖ ^ 2 = ∑ m, ‖A (Φ m)‖ ^ 2 := by
  simp only [norm_sq_eq_re, inner_root, Complex.re_sum]

variable {A Φ}

omit [FiniteDimensional ℂ F] in
/-- The square root commutes with any observable that is sharp in each of the vectors. -/
theorem raises_root (real : star P = P) {p : M → ℝ} (h : ∀ m, P (Φ m) = (p m : ℂ) • Φ m) :
    Raises P 0 (root Φ) := by
  suffices Commute (root Φ) P by simp [Raises, this.eq]
  refine .cfcₙ_nnreal (.sum_left _ _ _ fun m _ => ContinuousLinearMap.ext fun u => ?_) _
  --> m : M;  x✝ : m ∈ univ;  u : F
  --> ⊢ (((rankOne ℂ) (Φ.ofLp m)) (Φ.ofLp m) * P) u = (P * ((rankOne ℂ) (Φ.ofLp m)) (Φ.ofLp m)) u
  simp [-Complex.coe_smul, ← (inner_star_apply P ..).1, real, h, smul_smul, mul_comm]

/-- **The modular inequality.** Suppose that applying `A` to the kets of the mixture has the same
effect as replacing its bras by `score`. Then the two copies are correlated at least this much. -/
theorem le_inner_root {score : PiLp 2 fun _ : M => F} {r : ℝ} (hr : 0 ≤ r)
    (h : ∀ X : F →L[ℂ] F, ∑ m, ⟪Φ m, X (A (Φ m))⟫_ℂ = ∑ m, ⟪score m, X (Φ m)⟫_ℂ) :
    3 * r * ‖vec (A * root Φ)‖ ^ 2 ≤
      2 * (⟪vec (A * root Φ), vec (root Φ * A)⟫_ℂ).re + r ^ 3 * ‖score‖ ^ 2 := by
  -- The score bounds the mean of the inverse modular operator.
  have fisher (X) : 2 * (⟪vec (X * root Φ), vec (A * root Φ)⟫_ℂ).re - ‖vec (root Φ * X)‖ ^ 2 ≤
      ‖score‖ ^ 2 := by
    rw [← norm_vec_star, star_mul, star_root, norm_root, inner_root, PiLp.norm_sq_eq_of_L2]
    --> ⊢ 2 * (∑ m, ⟪X (Φ.ofLp m), A (Φ.ofLp m)⟫_ℂ).re - ∑ m, ‖(star X) (Φ.ofLp m)‖ ^ 2 ≤ ∑ i, ‖score.ofLp i‖ ^ 2
    simp only [← (inner_star_apply X ..).2, h, Complex.re_sum, mul_sum, ← sum_sub_distrib]
    --> ⊢ ∑ x, (2 * (⟪score.ofLp x, (star X) (Φ.ofLp x)⟫_ℂ).re - ‖(star X) (Φ.ofLp x)‖ ^ 2) ≤ ∑ i, ‖score.ofLp i‖ ^ 2
    exact sum_le_sum fun m _ => by linarith [mul_re_inner_le 1 (score m) (star X (Φ m))]
  -- In a basis of eigenvectors, it remains to compare arithmetic and geometric means.
  have pos := (isPositive_root Φ).toLinearMap
  --> pos : (↑(root Φ)).IsPositive
  obtain ⟨e, l, nonneg, eigen⟩ : ∃ (e : OrthonormalBasis _ ℂ F) (l : _ → ℝ),
      (∀ i, 0 ≤ l i) ∧ ∀ i, root Φ (e i) = (l i : ℂ) • e i :=
    ⟨_, _, pos.nonneg_eigenvalues rfl, pos.1.apply_eigenvectorBasis rfl⟩
  --> e : OrthonormalBasis (Fin (Module.finrank ℂ F)) ℂ F;  l : Fin (Module.finrank ℂ F) → ℝ
  --> nonneg : ∀ (i : Fin (Module.finrank ℂ F)), 0 ≤ l i
  --> eigen : ∀ (i : Fin (Module.finrank ℂ F)), (root Φ) (e i) = ↑(l i) • e i
  have means (i j) :
      ∃ x, 3 * r * l j ^ 2 ≤ 2 * l i * l j + r ^ 3 * (2 * x * l j ^ 2 - x ^ 2 * l i ^ 2) := by
    obtain zero | lt := (nonneg i).eq_or_lt'
    --> zero : l i = 0
    · exact ⟨3 / 2 / r ^ 2, le_of_eq (by by_cases h : r = 0 <;> simp [zero, h]; /-> h : ¬r = 0  ⊢ 3 * r * l j ^ 2 = r ^ 3 * (2 * (3 / 2 / r ^ 2) * l j ^ 2) -/ field)⟩
    --> lt : 0 < l i
    have := nonneg j
    --> this : 0 ≤ l j
    refine ⟨(l j / l i) ^ 2,
      sub_nonneg.1 (le_of_le_of_eq (b := l j * (1 - r * l j / l i) ^ 2 * (2 * l i + r * l j))
        (by positivity) (by field))⟩
  choose x means using means
  --> x : Fin (Module.finrank ℂ F) → Fin (Module.finrank ℂ F) → ℝ
  --> means : ∀ (i j : Fin (Module.finrank ℂ F)), 3 * r * l j ^ 2 ≤ 2 * l i * l j + r ^ 3 * (2 * x i j * l j ^ 2 - x i j ^ 2 * l i ^ 2)
  obtain ⟨X, entry⟩ : ∃ X : F →L[ℂ] F, ∀ i j, ⟪e i, X (e j)⟫_ℂ = x i j * ⟪e i, A (e j)⟫_ℂ :=
    ⟨∑ i, ∑ j, (x i j * ⟪e i, A (e j)⟫_ℂ) • rankOne ℂ (e i) (e j), by simp [e.inner_eq_ite]⟩
  -- Now expand every inner product in that basis.
  have expand (X Y) : ⟪vec X, vec Y⟫_ℂ = ∑ j, ∑ i, conj ⟪e i, X (e j)⟫_ℂ * ⟪e i, Y (e j)⟫_ℂ := by
    simp [inner_vec, LinearMap.trace_eq_sum_inner _ e, e.sum_inner_mul_inner, inner_star_apply]
  grw [← fisher X]
  --> ⊢ 3 * r * ‖vec (A * root Φ)‖ ^ 2 ≤ … + r ^ 3 * (2 * (⟪vec (X * root Φ), vec (A * root Φ)⟫_ℂ).re - ‖vec (root Φ * X)‖ ^ 2)
  simp only [norm_sq_eq_re, expand, mul_apply_eq_comp, ← (inner_star_apply (root Φ) ..).1,
    star_root, eigen, map_smul, inner_smul_left, inner_smul_right, entry, Complex.re_sum, mul_sum,
    ← sum_sub_distrib, ← sum_add_distrib]
  gcongr with j _ i
  --> j : Fin (Module.finrank ℂ F);  a✝¹ : j ∈ univ;  i : Fin (Module.finrank ℂ F);  a✝ : i ∈ univ
  --> ⊢ (long)
  generalize ⟪e i, A (e j)⟫_ℂ = z
  --> z : ℂ
  --> ⊢ 3 * r * ((starRingEnd ℂ) (↑(l j) * z) * (↑(l j) * z)).re ≤ 2 * ((starRingEnd ℂ) (↑(l j) * z) * ((starRingEnd ℂ) ↑(l i) * z)).re + r ^ 3 * (2 * ((starRingEnd ℂ) (↑(l j) * (↑(x i j) * z)) * (↑(l j) * z)).re - ((starRingEnd ℂ) ((starRingEnd ℂ) ↑(l i) * (↑(x i j) * z)) * ((starRingEnd ℂ) ↑(l i) * (↑(x i j) * z))).re)
  simp
  --> ⊢ 3 * r * (l j * z.re * (l j * z.re) + l j * z.im * (l j * z.im)) ≤ 2 * (l j * z.re * (l i * z.re) + l j * z.im * (l i * z.im)) + r ^ 3 * (2 * (l j * (x i j * z.re) * (l j * z.re) + l j * (x i j * z.im) * (l j * z.im)) - (l i * (x i j * z.re) * (l i * (x i j * z.re)) + l i * (x i j * z.im) * (l i * (x i j * z.im))))
  linear_combination (z.re ^ 2 + z.im ^ 2) * means i j

-- Left out here: 245 repetitive declarations (cellVolume, backgroundPotential, backgroundEnergy, …, not_isLowerBound_hartreeFock).
end Jellium.Fock
end
end Jellium.Math.Operator.Purification
section Jellium.Upper.Fock
open MeasureTheory Finset
open Complex (I)
open Matrix (vecCons)
open scoped Shortcuts ComplexInnerProductSpace ComplexConjugate Nat
noncomputable section
namespace Jellium.Fock
variable {ι E : Type*} [Fintype ι] [NormedAddCommGroup E] [InnerProductSpace ℂ E]
  (e : Fin 3 → Space) (n : ℕ) (mode : ι ↪ Bool × (Fin 3 → ℤ)) (c : ι → E →L[ℂ] E) {N M : ℕ}

/-- The values of all the plane waves at `x`. -/
def waves (x : Electron) (i : ι) : ℂ := waveOrbital e n (mode i).1 (mode i).2 x

/-- What remains of `ψ` when electrons are annihilated at the points `z`. -/
def annihilated (ψ : E) (z : Fin N → Electron) : E := removeAll c (waves e n mode ∘ z) ψ

/-- The density of pairs of electrons at `x` and `y`. -/
def pairDensity (ψ : E) (x y : Space) : ℝ :=
  ∑ s, ∑ s', ‖field c (waves e n mode (y, s')) (field c (waves e n mode (x, s)) ψ)‖ ^ 2

/-- A normalised state with a sharp momentum, and `count s` electrons of spin `s`. -/
structure IsHomogeneous [CompleteSpace E] (count : Bool → ℕ) (ψ : E) : Prop where
  norm : ‖ψ‖ = 1
  /-- The number of electrons of each spin is sharp. -/
  spin s : HasTotal c (fun i => if (mode i).1 = s then 1 else 0) (count s) ψ
  /-- Each component of the total momentum is sharp. -/
  momentum k : ∃ p, HasTotal c (fun i => (mode i).2 k) p ψ

variable {e n mode c} {ψ : E} {count : Bool → ℕ}

theorem annihilated_vecCons (x : Electron) (z : Fin N → Electron) :
    annihilated e n mode c ψ (vecCons x z) =
      annihilated e n mode c (field c (waves e n mode x) ψ) z := rfl

@[fun_prop]
theorem continuous_annihilated {X : Type*} [TopologicalSpace X] {ψ : X → E}
    {z : X → Fin N → Electron} (hψ : Continuous ψ) (hz : Continuous z) :
    Continuous fun x => annihilated e n mode c (ψ x) (z x) :=
  ((contDiff_removeAll c (k := 0)).continuous.comp (by unfold waves; fun_prop)).clm_apply hψ

private theorem norm_sum_smul_sq (f : ι → ℂ) (v : ι → E) :
    (‖∑ i, f i • v i‖ ^ 2 : ℝ) = ∑ j, ∑ i, conj (f i) * f j * ⟪v i, v j⟫ := by
  trans ⟪∑ i, f i • v i, ∑ i, f i • v i⟫
  --> ⊢ ↑(‖∑ i, f i • v i‖ ^ 2) = ⟪∑ i, f i • v i, ∑ i, f i • v i⟫
  · simp
  --> ⊢ ⟪∑ i, f i • v i, ∑ i, f i • v i⟫ = ∑ j, ∑ i, (starRingEnd ℂ) (f i) * f j * ⟪v i, v j⟫
  simp only [inner_sum, sum_inner]
  --> ⊢ ∑ x, ∑ i, ⟪f i • v i, f x • v x⟫ = ∑ j, ∑ i, (starRingEnd ℂ) (f i) * f j * ⟪v i, v j⟫
  simp only [inner_smul_left, inner_smul_right, mul_assoc, mul_left_comm]

/-- Parseval's identity. -/
theorem integral_sum_waves (he : 0 < cellVolume e) (hn : 0 < n) (v : ι → E) :
    ∫ x, ‖∑ i, waves e n mode x i • v i‖ ^ 2 ∂electronMeasure (region e n) = ∑ i, ‖v i‖ ^ 2 := by
  classical
  have hi {f : Electron → ℂ} := integrable_electronMeasure (f := f) (isCompact_region e n)
  --> hi : ∀ {f : Electron → ℂ}, Continuous f → Integrable f (electronMeasure (region e n))
  rw [← Complex.ofReal_inj, ← integral_complex_ofReal]
  --> ⊢ ∫ (x : Electron), ↑(‖∑ i, waves e n mode x i • v i‖ ^ 2) ∂electronMeasure (region e n) = ↑(∑ i, ‖v i‖ ^ 2)
  simp only [norm_sum_smul_sq, waves, ← Fintype.sum_prod_type']
  --> ⊢ ∫ (x : Electron), ∑ x_1, (starRingEnd ℂ) (waveOrbital e n (mode x_1.2).1 (mode x_1.2).2 x) * waveOrbital e n (mode x_1.1).1 (mode x_1.1).2 x * ⟪v x_1.2, v x_1.1⟫ ∂electronMeasure (region e n) = ↑(∑ i, ‖v i‖ ^ 2)
  rw [integral_finsetSum _ fun _ _ => hi (by fun_prop)]
  --> ⊢ ∑ i, ∫ (a : Electron), (starRingEnd ℂ) (waveOrbital e n (mode i.2).1 (mode i.2).2 a) * waveOrbital e n (mode i.1).1 (mode i.1).2 a * ⟪v i.2, v i.1⟫ ∂electronMeasure (region e n) = ↑(∑ i, ‖v i‖ ^ 2)
  simp [integral_mul_const, integral_conj_waveOrbital_mul _ _ he hn, ← Prod.ext_iff,
    Fintype.sum_prod_type]

/-- Each mode contributes its own kinetic energy. -/
theorem torusKinetic_annihilated (he : 0 < cellVolume e) (hn : 0 < n) (v : E) :
    torusKinetic e n (fun z : Fin (N + 1) → _ => ⟪v, annihilated e n mode c ψ z⟫) =
      ∑ i, ‖torusMomentum e n (mode i).2‖ ^ 2 / 2 * ∫ z : Fin N → _,
        ‖⟪v, annihilated e n mode c (c i ψ) z⟫‖ ^ 2 ∂configMeasure (region e n) := by
  have hΩ := isCompact_region e n
  --> hΩ : IsCompact (region e n)
  let g (z : Fin N → Electron) (i) := ⟪v, annihilated e n mode c (c i ψ) z⟫
  let D (x z) := 1 / 2 *
    ∑ k, ‖∑ i, waves e n mode x i • (I * torusMomentum e n (mode i).2 k * g z i)‖ ^ 2
  have hD (x z) : kineticDensity (⟪v, annihilated e n mode c ψ ·⟫) 0 (vecCons x z) = D x z := by
    have h (x) : ⟪v, annihilated e n mode c ψ (vecCons x z)⟫ = ∑ i, waves e n mode x i * g z i := by
      rw [annihilated_vecCons]
      --> ⊢ ⟪v, annihilated e n mode c (((field c) (waves e n mode x)) ψ) z⟫ = ∑ i, waves e n mode x i * g z i
      simp only [g, annihilated, field_apply, map_sum, map_smul, inner_sum, inner_smul_right]
    simp only [kineticDensity_vecCons, gradientSq, h, D, waves, waveOrbital]
    --> ⊢ 1 / 2 * ∑ x_1, ‖(fderiv ℝ (fun r => ∑ i, (if (mode i).1 = x.2 then (↑√(↑n ^ 3 * cellVolume e))⁻¹ else 0) * torusWave e n (mode i).2 r * g z i) x.1) (EuclideanSpace.single x_1 1)‖ ^ 2 = 1 / 2 * ∑ k, ‖∑ i, ((if (mode i).1 = x.2 then (↑√(↑n ^ 3 * cellVolume e))⁻¹ else 0) * torusWave e n (mode i).2 x.1) • (I * ↑(((torusMomentum e n) (mode i).2).ofLp k) * g z i)‖ ^ 2
    rw [(HasFDerivAt.fun_sum (u := univ) fun i _ =>
      ((hasFDerivAt_torusWave (e := e) (n := n) (mode i).2 x.1).const_mul
        (if (mode i).1 = x.2 then (√(n ^ 3 * cellVolume e) : ℂ)⁻¹ else 0)).mul_const
        (g z i)).fderiv]
    --> ⊢ 1 / 2 * ∑ x_1, ‖(∑ i, g z i • … • torusWave e n (mode i).2 x.1 • I • Complex.ofRealCLM ∘SL (innerSL ℝ) ((torusMomentum e n) (mode i).2)) (EuclideanSpace.single x_1 1)‖ ^ 2 = …
    simp only [_root_.sum_apply, smul_apply]
    --> ⊢ 1 / 2 * ∑ x_1, ‖∑ x_2, g z x_2 • (if (mode x_2).1 = x.2 then (↑√(↑n ^ 3 * cellVolume e))⁻¹ else 0) • torusWave e n (mode x_2).2 x.1 • I • (Complex.ofRealCLM ∘SL (innerSL ℝ) ((torusMomentum e n) (mode x_2).2)) (EuclideanSpace.single x_1 1)‖ ^ 2 = …
    congr! 5
    --> x✝¹ : Fin 3;  a✝¹ : x✝¹ ∈ univ;  x✝ : ι;  a✝ : x✝ ∈ univ
    --> ⊢ g z x✝ • (if (mode x✝).1 = x.2 then (↑√(↑n ^ 3 * cellVolume e))⁻¹ else 0) • torusWave e n (mode x✝).2 x.1 • I • (Complex.ofRealCLM ∘SL (innerSL ℝ) ((torusMomentum e n) (mode x✝).2)) (EuclideanSpace.single x✝¹ 1) = ((if (mode x✝).1 = x.2 then (↑√(↑n ^ 3 * cellVolume e))⁻¹ else 0) * torusWave e n (mode x✝).2 x.1) • (I * ↑(((torusMomentum e n) (mode x✝).2).ofLp x✝¹) * g z x✝)
    simp [EuclideanSpace.inner_single_right, -ite_mul]
    --> ⊢ g z x✝ * ((if (mode x✝).1 = x.2 then (↑√(cellVolume e))⁻¹ * (↑√(↑n ^ 3))⁻¹ else 0) * (torusWave e n (mode x✝).2 x.1 * (I * …))) = (if (mode x✝).1 = x.2 then (↑√(cellVolume e))⁻¹ * (↑√(↑n ^ 3))⁻¹ else 0) * torusWave e n (mode x✝).2 x.1 * (I * ↑(((torusMomentum e n) (mode x✝).2).ofLp x✝¹) * g z x✝)
    ring
  -- Integrate over the first electron, whose plane waves are orthonormal.
  have hi : Integrable (fun z : Fin (N + 1) → _ => D (z 0) (z ·.succ))
      (configMeasure (region e n)) :=
    integrable_configMeasure hΩ (by unfold D waves; /-> ⊢ Continuous fun z => 1 / 2 * ∑ k, ‖∑ i, waveOrbital e n (mode i).1 (mode i).2 (z 0) • (I * ↑(((torusMomentum e n) (mode i).2).ofLp k) * g (fun x => z x.succ) i)‖ ^ 2 -/ fun_prop)
  --> hi : Integrable (fun z => D (z 0) fun x => z x.succ) (configMeasure (region e n))
  calc _ = ∫ z : Fin (N + 1) → _, D (z 0) (z ·.succ) ∂configMeasure (region e n) :=
        integral_congr_ae (.of_forall (Fin.consCases hD))
    _ = ∫ z, ∫ x, D x z ∂electronMeasure (region e n) ∂configMeasure (region e n) :=
      (integral_eq_integral_vecCons hi).trans (integral_integral_swap (integrable_comp_vecCons hi))
    _ = _ := ?_
  --> ⊢ ∫ (z : Fin N → Electron), ∫ (x : Electron), D x z ∂electronMeasure (region e n) ∂configMeasure (region e n) = …
  simp only [← integral_const_mul]
  --> ⊢ … = ∑ x, ∫ (a : Fin N → Electron), ‖(torusMomentum e n) (mode x).2‖ ^ 2 / 2 * ‖⟪v, annihilated e n mode c ((c x) ψ) a⟫‖ ^ 2 ∂configMeasure (region e n)
  rw [← integral_finsetSum _ fun _ _ => integrable_configMeasure hΩ (by fun_prop)]
  --> ⊢ … = ∫ (a : Fin N → Electron), ∑ i, ‖(torusMomentum e n) (mode i).2‖ ^ 2 / 2 * ‖⟪v, annihilated e n mode c ((c i) ψ) a⟫‖ ^ 2 ∂configMeasure (region e n)
  congr with z
  --> z : Fin N → Electron  ⊢ … = ∑ i, … * ‖⟪v, annihilated e n mode c ((c i) ψ) z⟫‖ ^ 2
  rw [integral_const_mul,
    integral_finsetSum _ fun _ _ => integrable_electronMeasure hΩ (by unfold waves; /-> x✝¹ : Fin 3;  x✝ : x✝¹ ∈ univ  ⊢ Continuous fun a => ‖∑ i, waveOrbital e n (mode i).1 (mode i).2 a • (I * ↑(((torusMomentum e n) (mode i).2).ofLp x✝¹) * g z i)‖ ^ 2 -/ fun_prop)]
  --> ⊢ 1 / 2 * ∑ i, ∫ (a : Electron), ‖∑ i_1, waves e n mode a i_1 • (I * ↑(((torusMomentum e n) (mode i_1).2).ofLp i) * g z i_1)‖ ^ 2 ∂electronMeasure (region e n) = …
  simp only [integral_sum_waves he hn]
  --> ⊢ 1 / 2 * ∑ x, ∑ i, ‖I * ↑(((torusMomentum e n) (mode i).2).ofLp x) * g z i‖ ^ 2 = …
  rw [sum_comm, mul_sum]
  --> ⊢ ∑ i, 1 / 2 * ∑ x, … = …
  congr with i
  --> i : ι
  --> ⊢ 1 / 2 * ∑ x, ‖I * ↑(((torusMomentum e n) (mode i).2).ofLp x) * g z i‖ ^ 2 = ‖(torusMomentum e n) (mode i).2‖ ^ 2 / 2 * ‖⟪v, annihilated e n mode c ((c i) ψ) z⟫‖ ^ 2
  simp [mul_pow, ← sum_mul, EuclideanSpace.norm_sq_eq, g]
  --> ⊢ 2⁻¹ * ((∑ i_1, … i_1 ^ 2) * …) = (∑ i_1, ((torusMomentum e n) (mode i).2).ofLp i_1 ^ 2) / 2 * ‖⟪v, annihilated e n mode c ((c i) ψ) z⟫‖ ^ 2
  ring

variable [CompleteSpace E] [DecidableEq ι] (hc : IsCAR c)
include hc

/-- A field removes one electron. -/
theorem IsCAR.hasTotal_pred (h : HasTotal c 1 (N + 1 : ℕ) ψ) (f : ι → ℂ) :
    HasTotal c 1 N (field c f ψ) := by
  simpa using hc.hasTotal_field h (b := 1) fun _ _ => rfl

/-- The norm of the wave function of `N` electrons. -/
theorem IsCAR.integral_annihilated (he : 0 < cellVolume e) (hn : 0 < n) (h : HasTotal c 1 N ψ) :
    ∫ z : Fin N → _, ‖annihilated e n mode c ψ z‖ ^ 2 ∂configMeasure (region e n) =
      N ! * ‖ψ‖ ^ 2 := by
  induction N generalizing ψ with
  --> h : HasTotal c 1 (↑0) ψ
  --> ⊢ ∫ (z : Fin 0 → Electron), ‖annihilated e n mode c ψ z‖ ^ 2 ∂configMeasure (region e n) = ↑0! * ‖ψ‖ ^ 2
  | zero => simp [annihilated, removeAll, configMeasure, Measure.pi_of_empty _]
  | succ N ih =>
    --> ih : ∀ {ψ : E}, HasTotal c 1 (↑N) ψ → ∫ (z : Fin N → Electron), ‖annihilated e n mode c ψ z‖ ^ 2 ∂configMeasure (region e n) = ↑N ! * ‖ψ‖ ^ 2
    --> h : HasTotal c 1 (↑(N + 1)) ψ
    --> ⊢ ∫ (z : Fin (N + 1) → Electron), ‖annihilated e n mode c ψ z‖ ^ 2 ∂configMeasure (region e n) = ↑(N + 1)! * ‖ψ‖ ^ 2
    have := h.sum_norm_sq
    --> this : ∑ i, 1 i * ‖(c i) ψ‖ ^ 2 = ↑(N + 1) * ‖ψ‖ ^ 2
    rw [integral_eq_integral_vecCons
      (integrable_configMeasure (isCompact_region e n) (by fun_prop))]
    --> ⊢ ∫ (x : Electron), ∫ (z : Fin N → Electron), ‖annihilated e n mode c ψ (vecCons x z)‖ ^ 2 ∂Measure.pi fun x => electronMeasure (region e n) ∂electronMeasure (region e n) = ↑(N + 1)! * ‖ψ‖ ^ 2
    simp only [annihilated_vecCons, ih (hc.hasTotal_pred h _), integral_const_mul]
    --> ⊢ ↑N ! * ∫ (a : Electron), ‖((field c) (waves e n mode a)) ψ‖ ^ 2 ∂electronMeasure (region e n) = ↑(N + 1)! * ‖ψ‖ ^ 2
    simp only [Pi.one_apply, one_mul] at this
    --> this : ∑ x, ‖(c x) ψ‖ ^ 2 = ↑(N + 1) * ‖ψ‖ ^ 2
    simp only [field_apply, integral_sum_waves he hn, this, Nat.factorial_succ, Nat.cast_mul]
    --> ⊢ ↑N ! * (↑(N + 1) * ‖ψ‖ ^ 2) = ↑(N + 1) * ↑N ! * ‖ψ‖ ^ 2
    ring

namespace IsHomogeneous

variable (h : IsHomogeneous mode c count ψ)
include h

/-- Each component of the wave function is antisymmetric, and has the right spins. -/
theorem isFermionic (hN : count true + count false = N) (v : E) :
    IsFermionic (count true) fun z : Fin N → _ => ⟪v, annihilated e n mode c ψ z⟫ where
  smooth σ := (((innerSL ℂ v).contDiff.comp
      ((contDiff_removeAll c).clm_apply contDiff_const)).restrict_scalars ℝ).comp <|
    contDiff_pi.2 fun j => contDiff_pi.2 fun _ =>
      (contDiff_waveOrbital _ _ (σ j)).comp (contDiff_apply ℝ (fun _ => Space) j)
  antisymm π z := by
    --> ⊢ ⟪v, annihilated e n mode c ψ (z ∘ ⇑π)⟫ = ↑↑(Equiv.Perm.sign π) * ⟪v, annihilated e n mode c ψ z⟫
    rw [annihilated, ← Function.comp_assoc, hc.removeAll_comp_perm, annihilated]
    --> ⊢ ⟪v, (Equiv.Perm.sign π • removeAll c (waves e n mode ∘ z)) ψ⟫ = ↑↑(Equiv.Perm.sign π) * ⟪v, (removeAll c (waves e n mode ∘ z)) ψ⟫
    obtain hπ | hπ := Int.units_eq_one_or π.sign <;> simp [hπ]
  spin z hz := by
    --> ⊢ ⟪v, annihilated e n mode c ψ z⟫ = 0
    contrapose! hz
    -- If anything remains, then we have removed at most all the electrons of each spin.
    --> hz : ⟪v, annihilated e n mode c ψ z⟫ ≠ 0  ⊢ #{i | (z i).2 = true} = count true
    have le (s) : #{j | (z j).2 = s} ≤ count s := by
      simpa using (hc.hasTotal_removeAll (h.spin s) (f := waves e n mode ∘ z)
        (b := fun j => if (z j).2 = s then 1 else 0) fun j i hi => by
          --> j : Fin N;  i : ι;  hi : (waves e n mode ∘ z) j i ≠ 0
          --> ⊢ (if (mode i).1 = s then 1 else 0) = if (z j).2 = s then 1 else 0
          rw [(ite_ne_right_iff.1 (left_ne_zero_of_mul hi)).1]).nonneg
        (fun _ => by positivity) fun h0 => hz (by rw [annihilated, h0, inner_zero_right])
    have := card_filter_add_card_filter_not (s := univ) fun j => (z j).2 = true
    --> this : #{j | (z j).2 = true} + #{a | ¬(z a).2 = true} = #univ
    simp only [Bool.not_eq_true, card_univ, Fintype.card_fin] at this
    --> this : #{j | (z j).2 = true} + #{x | (z x).2 = false} = N
    linarith [le true, le false]

/-- The pair density is invariant under translations. Pairs with different momenta leave orthogonal
states, so they don't interfere. -/
theorem pairDensity_add (x y r : Space) :
    pairDensity e n mode c ψ (x + r) (y + r) = pairDensity e n mode c ψ x y := by
  have expand (f g) : field c g (field c f ψ) = ∑ p : ι × ι, (f p.1 * g p.2) • c p.2 (c p.1 ψ) := by
    rw [field_apply c f, map_sum]
    --> ⊢ ∑ x, ((field c) g) (f x • (c x) ψ) = ∑ p, (f p.1 * g p.2) • (c p.2) ((c p.1) ψ)
    simp only [map_smul, field_apply, smul_sum, Fintype.sum_prod_type, mul_smul]
  refine sum_congr rfl fun s _ => sum_congr rfl fun s' _ => Complex.ofReal_injective ?_
  --> s : Bool;  x✝¹ : s ∈ univ;  s' : Bool;  x✝ : s' ∈ univ
  --> ⊢ ↑(‖((field c) (waves e n mode (y + r, s'))) (((field c) (waves e n mode (x + r, s))) ψ)‖ ^ 2) = ↑(‖((field c) (waves e n mode (y, s'))) (((field c) (waves e n mode (x, s))) ψ)‖ ^ 2)
  simp only [expand, norm_sum_smul_sq]
  --> ⊢ ∑ j, ∑ i, (starRingEnd ℂ) (waves e n mode (x + r, s) i.1 * waves e n mode (y + r, s') i.2) * (waves e n mode (x + r, s) j.1 * waves e n mode (y + r, s') j.2) * ⟪(c i.2) ((c i.1) ψ), (c j.2) ((c j.1) ψ)⟫ = ∑ j, ∑ i, (starRingEnd ℂ) (waves e n mode (x, s) i.1 * waves e n mode (y, s') i.2) * (waves e n mode (x, s) j.1 * waves e n mode (y, s') j.2) * ⟪(c i.2) ((c i.1) ψ), (c j.2) ((c j.1) ψ)⟫
  refine sum_congr rfl fun q _ => sum_congr rfl fun p _ =>
    mul_eq_mul_right_iff.2 (or_iff_not_imp_right.2 fun hpq => ?_)
  --> q : ι × ι;  x✝¹ : q ∈ univ;  p : ι × ι;  x✝ : p ∈ univ
  --> hpq : ¬⟪(c p.2) ((c p.1) ψ), (c q.2) ((c q.1) ψ)⟫ = 0
  --> ⊢ (starRingEnd ℂ) (waves e n mode (x + r, s) p.1 * waves e n mode (y + r, s') p.2) * (waves e n mode (x + r, s) q.1 * waves e n mode (y + r, s') q.2) = (starRingEnd ℂ) (waves e n mode (x, s) p.1 * waves e n mode (y, s') p.2) * (waves e n mode (x, s) q.1 * waves e n mode (y, s') q.2)
  have hk : (mode q.1).2 - (mode p.1).2 = (mode p.2).2 - (mode q.2).2 := funext fun k => by
    --> k : Fin 3  ⊢ ((mode q.1).2 - (mode p.1).2) k = ((mode p.2).2 - (mode q.2).2) k
    obtain ⟨a, ha⟩ := h.momentum k
    --> a : ℝ;  ha : HasTotal c (fun i => ↑((mode i).2 k)) a ψ
    have := (hc.hasTotal (hc.hasTotal ha _) _).eq_of_inner (hc.hasTotal (hc.hasTotal ha _) _) hpq
    --> this : a - ↑((mode p.1).2 k) - ↑((mode p.2).2 k) = a - ↑((mode q.1).2 k) - ↑((mode q.2).2 k)
    exact Int.cast_injective (α := ℝ) (by push_cast [Pi.sub_apply]; /-> ⊢ ↑((mode q.1).2 k) - ↑((mode p.1).2 k) = ↑((mode p.2).2 k) - ↑((mode q.2).2 k) -/ linarith)
  have hr := congrArg (torusWave e n · r) hk
  --> hr : torusWave e n ((mode q.1).2 - (mode p.1).2) r = torusWave e n ((mode p.2).2 - (mode q.2).2) r
  have one (j) : conj (torusWave e n j r) * torusWave e n j r = 1 := by simp [Complex.conj_mul']
  have shift (x s i) : waves e n mode (x + r, s) i =
      waves e n mode (x, s) i * torusWave e n (mode i).2 r := by
    simp only [waves, waveOrbital, torusWave_add, mul_assoc]
  simp only [← conj_torusWave_mul] at hr
  --> hr : (starRingEnd ℂ) (torusWave e n (mode p.1).2 r) * torusWave e n (mode q.1).2 r = (starRingEnd ℂ) (torusWave e n (mode q.2).2 r) * torusWave e n (mode p.2).2 r
  simp only [shift, map_mul]
  --> ⊢ (starRingEnd ℂ) (waves e n mode (x, s) p.1) * (starRingEnd ℂ) (torusWave e n (mode p.1).2 r) * ((starRingEnd ℂ) (waves e n mode (y, s') p.2) * (starRingEnd ℂ) (torusWave e n (mode p.2).2 r)) * (waves e n mode (x, s) q.1 * torusWave e n (mode q.1).2 r * (waves e n mode (y, s') q.2 * torusWave e n (mode q.2).2 r)) = (starRingEnd ℂ) (waves e n mode (x, s) p.1) * (starRingEnd ℂ) (waves e n mode (y, s') p.2) * …
  grobner [one (mode p.2).2, one (mode q.2).2]

/-- **A homogeneous state of plane waves is a periodic state.** -/
theorem hasPeriodicState [FiniteDimensional ℂ E] (he : 0 < cellVolume e) (hn : 1 < n)
    (hN : count true + count false = n ^ 3) :
    HasPeriodicState e n (count true)
      ((∑ i, ‖torusMomentum e n (mode i).2‖ ^ 2 / 2 * ‖c i ψ‖ ^ 2) / n ^ 3)
      fun r => cellVolume e * pairDensity e n mode c ψ r 0 - 1 / cellVolume e := by
  obtain ⟨M, hM⟩ := Nat.exists_eq_add_of_le' (Nat.one_lt_pow three_ne_zero hn)
  --> M : ℕ;  hM : n ^ 3 = M + Nat.succ 1
  have h₀ : 0 < n := by omega
  have total : HasTotal c 1 (M + 2 : ℕ) ψ := by
    convert (h.spin true).add (h.spin false)
    --> ⊢ 1 = (fun i => if (mode i).1 = true then 1 else 0) + fun i => if (mode i).1 = false then 1 else 0
    · ext i
      --> i : ι
      --> ⊢ 1 i = ((fun i => if (mode i).1 = true then 1 else 0) + fun i => if (mode i).1 = false then 1 else 0) i
      cases hi : (mode i).1 <;> simp [hi]
    --> ⊢ ↑(M + 2) = ↑(count true) + ↑(count false)
    · exact mod_cast (hN.trans hM).symm
  let v (a) : E := (√(M + 2)! : ℂ)⁻¹ • stdOrthonormalBasis ℂ E a
  have mix {N : ℕ} {χ} (hχ : HasTotal c 1 N χ) :
      ∑ a, ∫ z : Fin N → _, ‖⟪v a, annihilated e n mode c χ z⟫‖ ^ 2 ∂configMeasure (region e n) =
        ((M + 2)! : ℝ)⁻¹ * (N ! * ‖χ‖ ^ 2) := by
    rw [← integral_finsetSum _
        fun _ _ => integrable_configMeasure (isCompact_region e n) (by fun_prop),
      ← hc.integral_annihilated (mode := mode) he h₀ hχ, ← integral_const_mul]
    --> ⊢ ∫ (a : Fin N → Electron), ∑ i, ‖⟪v i, annihilated e n mode c χ a⟫‖ ^ 2 ∂configMeasure (region e n) = ∫ (a : Fin N → Electron), (↑(M + 2)!)⁻¹ * ‖annihilated e n mode c χ a‖ ^ 2 ∂configMeasure (region e n)
    simp [v, mul_pow, ← sum_mul, OrthonormalBasis.sum_sq_norm_inner_right, mul_comm _⁻¹]
  -- The components of what remains in an orthonormal basis form a mixture.
  --> mix : ∀ {N : ℕ} {χ : E}, HasTotal c 1 (↑N) χ → ∑ a, ∫ (z : Fin N → Electron), ‖⟪v a, annihilated e n mode c χ z⟫‖ ^ 2 ∂configMeasure (region e n) = (↑(M + 2)!)⁻¹ * (↑N ! * ‖χ‖ ^ 2)
  obtain ⟨C, hC⟩ := (isCompact_closedBall (0 : Fin (M + 2) → ι → ℂ)
    ‖(√(n ^ 3 * cellVolume e) : ℂ)⁻¹‖).exists_bound_of_continuousOn
    ((contDiff_removeAll c (k := 0)).continuous.clm_apply (continuous_const (y := ψ))).continuousOn
  --> C : ℝ;  hC : ∀ x ∈ Metric.closedBall 0 ‖(↑√(↑n ^ 3 * cellVolume e))⁻¹‖, ‖(removeAll c x) ψ‖ ≤ C
  refine ⟨M, _, inferInstance, .count, fun a z => ⟪v a, annihilated e n mode c ψ z⟫,
    ⟨inferInstance, hM.symm, fun _ => h.isFermionic hc (hN.trans hM) _, fun a σ m x => ?_,
      fun _ => .of_discrete, ⟨fun a => (‖v a‖ * C) ^ 2, .of_finite, fun a z => ?_⟩, .of_finite, ?_,
      fun x y => ?_⟩, le_of_eq ?_⟩
  --> a : Fin (Module.finrank ℂ E);  σ : Fin (M + 2) → Bool;  m : Fin (M + 2) → Fin 3 → ℤ
  --> x : Fin (M + 2) → Space
  --> ⊢ (fun x => ⟪v a, annihilated e n mode c ψ (withSpin σ x)⟫) (x + fun i => (latticeVector e ↑n) (m i)) = (fun x => ⟪v a, annihilated e n mode c ψ (withSpin σ x)⟫) x
  · refine congrArg (⟪v a, removeAll c · ψ⟫) (funext₂ fun j i => ?_)
    --> j : Fin (M + 2);  i : ι  ⊢ (waves e n mode ∘ withSpin σ …) j i = (waves e n mode ∘ withSpin σ x) j i
    exact congrArg (_ * ·) (periodic_torusWave _ he h₀ (m j) (x j))
  --> a : Fin (Module.finrank ℂ E);  z : Fin (M + 2) → Electron
  --> ⊢ ‖⟪v a, annihilated e n mode c ψ z⟫‖ ^ 2 ≤ (fun a => (‖v a‖ * C) ^ 2) a
  · grw [norm_inner_le_norm, annihilated, hC]
    --> ⊢ waves e n mode ∘ z ∈ Metric.closedBall 0 ‖(↑√(↑n ^ 3 * cellVolume e))⁻¹‖
    simp only [mem_closedBall_zero_iff, pi_norm_le_iff_of_nonneg (norm_nonneg _)]
    --> ⊢ ∀ (i : Fin (M + 2)) (i_1 : ι), ‖(waves e n mode ∘ z) i i_1‖ ≤ ‖(↑√(↑n ^ 3 * cellVolume e))⁻¹‖
    intro j i
    --> j : Fin (M + 2);  i : ι  ⊢ ‖(waves e n mode ∘ z) j i‖ ≤ ‖(↑√(↑n ^ 3 * cellVolume e))⁻¹‖
    by_cases hs : (mode i).1 = (z j).2 <;> simp [waves, waveOrbital, hs, mul_nonneg]
  --> ⊢ ∫ (a : Fin (Module.finrank ℂ E)), ∫ (z : Fin (M + 2) → Electron), ‖⟪v a, annihilated e n mode c ψ z⟫‖ ^ 2 ∂configMeasure (region e n) ∂Measure.count = 1
  · simp [mix total, h.norm, Nat.factorial_ne_zero]
  -- Removing two electrons gives the pair density, and removing one the kinetic energy.
  --> x y : Space
  --> ⊢ ∫ (a : Fin (Module.finrank ℂ E)), torusPairDensity e n (fun z => ⟪v a, annihilated e n mode c ψ z⟫) x y ∂Measure.count = 1 / cellVolume e * (1 / cellVolume e + (cellVolume e * pairDensity e n mode c ψ (x - y) 0 - 1 / cellVolume e))
  · rw [← h.pairDensity_add hc _ _ y]
    --> ⊢ … = 1 / cellVolume e * (1 / cellVolume e + (cellVolume e * pairDensity e n mode c ψ (x - y + y) (0 + y) - 1 / cellVolume e))
    simp only [integral_count, torusPairDensity, annihilated_vecCons, ← mul_sum, Fintype.sum_bool,
      sum_add_distrib, mix (hc.hasTotal_pred (hc.hasTotal_pred total _) _), pairDensity,
      sub_add_cancel, zero_add]
    push_cast [Nat.factorial_succ]
    field
  --> ⊢ ∫ (a : Fin (Module.finrank ℂ E)), torusKinetic e n ((fun a z => ⟪v a, annihilated e n mode c ψ z⟫) a) ∂Measure.count = … / ↑n ^ 3
  · simp only [integral_count, torusKinetic_annihilated he h₀]
    --> ⊢ ∑ a, ∑ i, … * ∫ (z : Fin (M + 1) → Electron), ‖⟪v a, annihilated e n mode c ((c i) ψ) z⟫‖ ^ 2 ∂configMeasure (region e n) = (∑ i, ‖(torusMomentum e n) (mode i).2‖ ^ 2 / 2 * ‖(c i) ψ‖ ^ 2) / ↑n ^ 3
    rw [sum_comm, sum_div]
    --> ⊢ ∑ y, ∑ x, ‖(torusMomentum e n) (mode y).2‖ ^ 2 / 2 * ∫ (z : Fin (M + 1) → Electron), ‖⟪v x, annihilated e n mode c ((c y) ψ) z⟫‖ ^ 2 ∂configMeasure (region e n) = ∑ i, … / ↑n ^ 3
    congr with i
    --> i : ι
    --> ⊢ ∑ x, … * ∫ (z : Fin (M + 1) → Electron), ‖⟪v x, annihilated e n mode c ((c i) ψ) z⟫‖ ^ 2 ∂configMeasure (region e n) = ‖(torusMomentum e n) (mode i).2‖ ^ 2 / 2 * ‖(c i) ψ‖ ^ 2 / ↑n ^ 3
    rw [← mul_sum, mix (by convert hc.hasTotal total i; simp; ring), ← Nat.cast_pow, hM]
    --> ⊢ … * ((↑(M + 2)!)⁻¹ * (↑(M + 1)! * ‖(c i) ψ‖ ^ 2)) = … / ↑(M + Nat.succ 1)
    push_cast [Nat.factorial_succ]
    --> ⊢ … * (((↑M + 1 + 1) * ((↑M + 1) * ↑M !))⁻¹ * ((↑M + 1) * ↑M ! * ‖(c i) ψ‖ ^ 2)) = … / (↑M + 2)
    field

end IsHomogeneous

end Jellium.Fock

end

end Jellium.Upper.Fock

/-!
----------------------------------------------------------------------------------------------------
# Chapter 4. Second quantisation in growing boxes

A state in the Fock space of a box gives an upper bound (`FitsBox.exists_state`). Sums over its
momenta tend to integrals, which we enclose between radial step functions.

* `Boxes.Sums`: Sums over a finite group of momenta
* `Boxes.Limits`: From sums over momenta to integrals
* `Boxes.Potential`: The potential of a box
* `Boxes.Seas`: The Fermi seas of growing boxes
* `Boxes.Enclosure`: Functions between radial steps
* `Boxes.Spectrum`: The energy of a state in Fock space
-/

section Jellium.Upper.Boxes.Sums

/-!
# Sums over a finite group of momenta

With finitely many plane waves, Fock space has a finite dimension, and every operator is a matrix.
If their momenta also form a group `G`, then we can shift the variable of any sum without boundary
terms. So we prove bounds on the energy in that setting, and take the infinite limit only of the
resulting formulas.

Such a formula takes the way `I` to sum over momenta as an argument. In a box it is `perVolume`, and
in the infinite gas it is `overMomenta`.

## The folder

* `Limits` defines the momenta of growing boxes, and shows that sums over them tend to integrals.
* `Potential` defines the interaction in a box, and shows that boxes give upper bounds for jellium.
  `Seas` treats their Fermi seas.
* `Spectrum` expresses the energy of a state in Fock space by the variance of its density.
* `Enclosure` bounds integrals and convolutions of radial functions by finite sums.
-/

open Finset

noncomputable section

namespace Jellium.Boxes

variable {G : Type*} [AddCommGroup G]

/-- The convolution of two functions, if `I` is the way to sum over the momenta. -/
def convolve (I : (G → ℝ) → ℝ) (f g : G → ℝ) (q : G) : ℝ := I fun k => f k * g (q - k)

variable [Fintype G] (τ : ℝ) (f g h v : G → ℝ)

theorem sum_shift {M : Type*} [AddCommMonoid M] (k : G) (f : G → M) : ∑ q, f (q + k) = ∑ q, f q :=
  Equiv.sum_comp (.addRight k) f

theorem sum_reflect {M : Type*} [AddCommMonoid M] (k : G) (f : G → M) : ∑ q, f (k - q) = ∑ q, f q :=
  (Equiv.subLeft k).sum_comp f

theorem sum_opposite {M : Type*} [AddCommMonoid M] (f : G → M) : ∑ q, f (-q) = ∑ q, f q :=
  Equiv.sum_comp (.neg G) f

theorem sum_sum_shift {M : Type*} [AddCommMonoid M] (f : G → G → M) :
    ∑ q, ∑ k, f q k = ∑ q, ∑ k, f (q + k) k :=
  sum_comm.trans ((sum_congr rfl fun k _ => (sum_shift k _).symm).trans sum_comm)

/-- A sum over the momenta, divided by the volume `1 / τ` of the box. -/
def perVolume : ℝ := τ * ∑ k, f k

local infixl:70 " ∗ᵥ " => convolve (perVolume τ)

theorem convolve_comm : f ∗ᵥ g = g ∗ᵥ f :=
  funext fun q => congrArg (τ * ·) ((sum_reflect q _).symm.trans (by simp [mul_comm]))

theorem convolve_assoc : f ∗ᵥ g ∗ᵥ h = f ∗ᵥ (g ∗ᵥ h) := by
  ext q
  --> q : G
  --> ⊢ convolve (perVolume τ) (convolve (perVolume τ) f g) h q = convolve (perVolume τ) f (convolve (perVolume τ) g h) q
  simp only [convolve, perVolume, mul_sum, sum_mul]
  --> ⊢ ∑ x, ∑ i, τ * (τ * (f i * g (x - i)) * h (q - x)) = ∑ x, ∑ i, τ * (f x * (τ * (g i * h (q - x - i))))
  rw [sum_sum_shift, sum_comm]
  --> ⊢ ∑ y, ∑ x, τ * (τ * (f y * g (x + y - y)) * h (q - (x + y))) = …
  congr! 2
  --> a✝¹ : x✝¹ ∈ univ;  a✝ : x✝ ∈ univ
  --> ⊢ τ * (τ * (f x✝¹ * g (x✝ + x✝¹ - x✝¹)) * h (q - (x✝ + x✝¹))) = τ * (f x✝¹ * (τ * (g x✝ * h (q - x✝¹ - x✝))))
  rw [add_sub_cancel_right, sub_add_eq_sub_sub_swap]
  --> ⊢ τ * (τ * (f x✝¹ * g x✝) * h (q - x✝¹ - x✝)) = τ * (f x✝¹ * (τ * (g x✝ * h (q - x✝¹ - x✝))))
  ring

/-- The matrix element of a potential between two wave functions. All three are given by their
Fourier transforms. -/
def element : ℝ := perVolume τ fun k => f k * (v ∗ᵥ g) k

theorem element_eq : element τ f g v = τ ^ 2 * ∑ k, ∑ l, v (k - l) * (f k * g l) := by
  rw [element, convolve_comm]
  --> ⊢ (perVolume τ fun k => f k * convolve (perVolume τ) g v k) = τ ^ 2 * ∑ k, ∑ l, v (k - l) * (f k * g l)
  simp only [convolve, perVolume, mul_sum]
  --> ⊢ ∑ x, ∑ i, τ * (f x * (τ * (g i * v (x - i)))) = ∑ x, ∑ i, τ ^ 2 * (v (x - i) * (f x * g i))
  congr! 2
  --> x✝¹ : G;  a✝¹ : x✝¹ ∈ univ;  x✝ : G;  a✝ : x✝ ∈ univ
  --> ⊢ τ * (f x✝¹ * (τ * (g x✝ * v (x✝¹ - x✝)))) = τ ^ 2 * (v (x✝¹ - x✝) * (f x✝¹ * g x✝))
  ring

variable {v} in
theorem element_comm (even : ∀ q, v (-q) = v q) : element τ f g v = element τ g f v := by
  rw [element_eq, element_eq, sum_comm]
  --> ⊢ τ ^ 2 * ∑ y, ∑ x, v (x - y) * (f x * g y) = τ ^ 2 * ∑ k, ∑ l, v (k - l) * (g k * f l)
  congr! 3; rw [← even, neg_sub]; /-> x✝¹ : G;  a✝¹ : x✝¹ ∈ univ;  x✝ : G;  a✝ : x✝ ∈ univ  ⊢ v (x✝¹ - x✝) * (f x✝ * g x✝¹) = v (x✝¹ - x✝) * (g x✝¹ * f x✝) -/ ring

variable {τ f g v} in
/-- A repulsive potential lies above its part of rank one, by the Cauchy-Schwarz inequality. Here
`g` is the indicator of a set of momenta, outside which `f` vanishes. -/
theorem le_element {X : ℝ} (even : ∀ q, v (-q) = v q) (lt : element τ g g v < X)
    (repulsive : ∀ f : G → ℝ, (∀ k, g k * f k = f k) → 0 ≤ element τ f f v)
    (hg : ∀ k, g k * g k = g k) (hf : ∀ k, g k * f k = f k) :
    element τ f g v ^ 2 / X ≤ element τ f f v := by
  have pos := (repulsive g hg).trans_lt lt
  --> pos : 0 < X
  have key (c : ℝ) :
      0 ≤ element τ f f v - c * element τ f g v - c * element τ g f v + c ^ 2 * X := by
    grw [← lt.le]
    --> ⊢ 0 ≤ element τ f f v - c * element τ f g v - c * element τ g f v + c ^ 2 * element τ g g v
    refine (repulsive (fun k => f k - g k * c) (by simp [mul_sub, ← mul_assoc, hf, hg])).trans_eq ?_
    --> ⊢ element τ (fun k => f k - g k * c) (fun k => f k - g k * c) v = …
    simp only [element_eq, mul_sum, ← sum_add_distrib, ← sum_sub_distrib]
    --> ⊢ ∑ x, ∑ i, τ ^ 2 * (v (x - i) * ((f x - g x * c) * (f i - g i * c))) = ∑ x, ∑ x_1, (τ ^ 2 * (v (x - x_1) * (f x * f x_1)) - c * (τ ^ 2 * (v (x - x_1) * (f x * g x_1))) - c * (τ ^ 2 * (v (x - x_1) * (g x * f x_1))) + c ^ 2 * (τ ^ 2 * (v (x - x_1) * (g x * g x_1))))
    congr! 2
    --> x✝¹ : G;  a✝¹ : x✝¹ ∈ univ;  x✝ : G;  a✝ : x✝ ∈ univ
    --> ⊢ τ ^ 2 * (v (x✝¹ - x✝) * ((f x✝¹ - g x✝¹ * c) * (f x✝ - g x✝ * c))) = τ ^ 2 * (v (x✝¹ - x✝) * (f x✝¹ * f x✝)) - c * (τ ^ 2 * (v (x✝¹ - x✝) * (f x✝¹ * g x✝))) - c * (τ ^ 2 * (v (x✝¹ - x✝) * (g x✝¹ * f x✝))) + c ^ 2 * (τ ^ 2 * (v (x✝¹ - x✝) * (g x✝¹ * g x✝)))
    ring
  rw [element_comm τ g f even] at key
  --> key : ∀ (c : ℝ), 0 ≤ element τ f f v - c * element τ f g v - c * element τ f g v + c ^ 2 * X
  exact sub_nonneg.1 ((key (element τ f g v / X)).trans_eq (by field))

end Jellium.Boxes

end

end Jellium.Upper.Boxes.Sums

section Jellium.Upper.Boxes.Limits

/-!
# From sums over momenta to integrals

Box `m` has the side `m + 2`. We keep finitely many of its momenta, and add them modulo a period
that is so large that it never matters. Sums over them are integrals of step functions, so
convolutions converge, even uniformly.

The side is counted in cells, whose edges are `e`. The period is about `2 (m + 2) ^ 2` points of the
reciprocal lattice, so the momenta become both denser and larger.

A sequence `F` has a function on the momenta of each box, and `f` is its limit. `Tends` and
`TendsCompact` allow jumps, such as that at the Fermi surface, and `TendsWeakly` allows the
singularity of the Coulomb potential. They pass to products and convolutions, so the limit of a
formula follows from those of its ingredients. The main statements are `TendsCompact.sum` and
`TendsWeakly.convolve`.
-/

open MeasureTheory Filter Finset Real
open scoped Topology Shortcuts

noncomputable section

namespace Jellium.Boxes

/-- The momenta that we keep in box `m`. The period is odd, so that they are symmetric under
inversion. -/
abbrev Momentum (m : ℕ) := Fin 3 → ZMod (2 * (m + 2) ^ 2 + 1)

variable (e : Fin 3 → Space) {m : ℕ}

/-- The shortest point of the lattice in a class. -/
def unwrap (k : Momentum m) (i : Fin 3) : ℤ := (k i).valMinAbs

variable (m) in
/-- The class of a point of the lattice. -/
def wrapped : (Fin 3 → ℤ) →+ Momentum m := (Int.castAddHom _).compLeft _

@[simp] theorem wrapped_unwrap (k : Momentum m) : wrapped m (unwrap k) = k :=
  funext fun i => (k i).coe_valMinAbs

theorem unwrap_injective : (unwrap (m := m)).Injective :=
  Function.LeftInverse.injective wrapped_unwrap

@[simp] theorem unwrap_neg (k : Momentum m) : unwrap (-k) = -unwrap k :=
  funext fun _ => ZMod.valMinAbs_neg_of_ne_half (by omega)

@[simp] theorem unwrap_zero : unwrap (0 : Momentum m) = 0 := funext fun _ => ZMod.valMinAbs_zero _

/-- A momentum as a vector. -/
def vector (k : Momentum m) : Space := torusMomentum e (m + 2) (unwrap k)

@[simp] theorem vector_neg (k : Momentum m) : vector e (-k) = -vector e k := by simp [vector]

variable (m) in
/-- The inverse volume of the box. -/
def invVolume : ℝ := ((m + 2 : ℕ) ^ 3 * cellVolume e)⁻¹

/-- The sum over all momenta, per volume, in the infinite gas. -/
def overMomenta (f : Space → ℝ) : ℝ := ((2 * π) ^ 3)⁻¹ * ∫ k, f k

/-! ### Kinds of convergence -/

/-- A sequence of momenta, one from each box, tends to `x`. -/
def Nears (g : ∀ m, Momentum m) (x : Space) : Prop := Tendsto (fun m => vector e (g m)) atTop (𝓝 x)

variable (F F' : ∀ m, Momentum m → ℝ) (f f' : Space → ℝ)

/-- The functions `F m` converge to `f x` along every sequence of momenta that tends to `x`. -/
def TendsAt (x : Space) : Prop := ∀ g, Nears e g x → Tendsto (fun m => F m (g m)) atTop (𝓝 (f x))

/-- The functions `F m` converge to `f` almost everywhere, and are locally bounded. -/
structure Tends : Prop where
  bounded R : ∃ C, ∀ᶠ m in atTop, ∀ k, ‖vector e k‖ ≤ R → |F m k| ≤ C
  limit : ∀ᵐ x, TendsAt e F f x

/-- The functions `F m` converge to `f` as in `Tends`, and vanish outside some ball. -/
structure TendsCompact : Prop extends Tends e F f where
  support : ∃ R, ∀ᶠ m in atTop, ∀ k, F m k ≠ 0 → ‖vector e k‖ ≤ R

/-- The functions `F m` converge to `f` when they are summed against any sequence that converges as
in `TendsCompact`. -/
def TendsWeakly : Prop :=
  ∀ ⦃F' f'⦄, TendsCompact e F' f' →
    Integrable (fun x => f x * f' x) ∧
    Tendsto (fun m => perVolume (invVolume e m) fun k => F m k * F' m k) atTop
      (𝓝 (overMomenta fun x => f x * f' x))

variable {e F F' f f'} {g g' : ∀ m, Momentum m} {x y : Space}

theorem Nears.neg (h : Nears e g x) : Nears e (-g ·) (-x) := by simpa [Nears] using Tendsto.neg h

theorem Nears.bounded (h : Nears e g x) : ∀ᶠ m in atTop, ‖vector e (g m)‖ ≤ ‖x‖ + 1 :=
  (Tendsto.norm h).eventually_le_const (lt_add_one _)

/-- The samples of a function tend to it, if it is almost everywhere continuous. -/
theorem tends_sample (hc : ∀ᵐ x, ContinuousAt f x) (hb : ∀ R, ∃ C, ∀ x, ‖x‖ ≤ R → |f x| ≤ C) :
    Tends e (fun _ k => f (vector e k)) f :=
  ⟨fun R => (hb R).imp fun _ h => .of_forall fun _ _ => h _, hc.mono fun _ h _ => h.tendsto.comp⟩

/-- Convergence passes to any continuous function of two values. -/
theorem Tends.map (h : Tends e F f) (h' : Tends e F' f') (φ : ℝ → ℝ → ℝ)
    (hφ : Continuous fun p : ℝ × ℝ => φ p.1 p.2 := by fun_prop) :
    Tends e (fun m k => φ (F m k) (F' m k)) fun x => φ (f x) (f' x) := by
  refine ⟨fun R => ?_,
    (h.2.and h'.2).mono fun x h g hg => (hφ.tendsto _).comp ((h.1 g hg).prodMk_nhds (h.2 g hg))⟩
  --> R : ℝ  ⊢ ∃ C, ∀ᶠ (m : ℕ) in atTop, ∀ (k : Momentum m), ‖vector e k‖ ≤ R → |φ (F m k) (F' m k)| ≤ C
  obtain ⟨⟨A, a⟩, B, b⟩ := And.intro (h.1 R) (h'.1 R)
  --> A : ℝ;  a : ∀ᶠ (m : ℕ) in atTop, ∀ (k : Momentum m), ‖vector e k‖ ≤ R → |F m k| ≤ A;  B : ℝ
  --> b : ∀ᶠ (m : ℕ) in atTop, ∀ (k : Momentum m), ‖vector e k‖ ≤ R → |F' m k| ≤ B
  exact ((isCompact_closedBall 0 (max A B)).exists_bound_of_continuousOn hφ.continuousOn).imp
    fun C le => (a.and b).mono fun m h k hk =>
      le (_, _) (mem_closedBall_zero_iff.2 (max_le_max (h.1 k hk) (h.2 k hk)))

theorem Tends.reverse (h : Tends e F f) : Tends e (fun m k => F m (-k)) (f <| -·) :=
  ⟨fun R => (h.1 R).imp fun _ h => h.mono fun _ h k hk => h _ (by simpa),
    ((Measure.measurePreserving_neg _).quasiMeasurePreserving.ae h.2).mono
      fun _ h _ hg => h _ hg.neg⟩

namespace TendsCompact

variable (h : TendsCompact e F f)
include h

theorem mul (h' : Tends e F' f') : TendsCompact e (fun m k => F m k * F' m k) fun x => f x * f' x :=
  ⟨h.1.map h' _, h.2.imp fun _ h => h.mono fun _ h k ne => h k (left_ne_zero_of_mul ne)⟩

theorem map (h' : TendsCompact e F' f') (φ : ℝ → ℝ → ℝ) (zero : φ 0 0 = 0 := by simp)
    (hφ : Continuous fun p : ℝ × ℝ => φ p.1 p.2 := by fun_prop) :
    TendsCompact e (fun m k => φ (F m k) (F' m k)) fun x => φ (f x) (f' x) :=
  have ⟨⟨A, a⟩, B, b⟩ := And.intro h.2 h'.2
  ⟨h.1.map h'.1 φ hφ, max A B,
    (a.and b).mono fun _ h k ne =>
      le_max_iff.2 ((not_and_or.1 fun e => ne (by rwa [e.1, e.2])).imp (h.1 k) (h.2 k))⟩

theorem sq : TendsCompact e (fun m k => F m k ^ 2) (f · ^ 2) := h.map h fun a _ => a ^ 2

theorem reverse : TendsCompact e (fun m k => F m (-k)) (f <| -·) :=
  ⟨h.1.reverse, h.2.imp fun _ h => h.mono fun _ h k ne => by simpa using h _ ne⟩

theorem exists_le : ∃ C ≥ 0, ∀ᶠ m in atTop, ∀ k, |F m k| ≤ C :=
  have ⟨R, a⟩ := h.2
  have ⟨C, b⟩ := h.bounded R
  ⟨|C|, abs_nonneg C, (a.and b).mono fun _ _ _ => by grind⟩

end TendsCompact

variable (he : 0 < cellVolume e)
include he

/-! ### Riemann sums -/

theorem invVolume_pos : 0 < invVolume e m := by unfold invVolume; /-> ⊢ 0 < (↑(m + 2) ^ 3 * cellVolume e)⁻¹ -/ positivity

/-- In the end we keep all the momenta of any ball. -/
theorem eventually_unwrap (R : ℝ) :
    ∀ᶠ m in atTop, ∀ j, ‖torusMomentum e (m + 2) j‖ ≤ R → unwrap (wrapped m j) = j := by
  filter_upwards [eventually_all.2 fun i =>
    (tendsto_natCast_atTop_atTop.comp (tendsto_add_atTop_nat 2)).eventually_ge_atTop
      (‖dualEdge (dualEdge e) i‖ * R / (2 * π))] with m big j hj
  --> m : ℕ;  big : ∀ (i : Fin 3), ‖dualEdge (dualEdge e) i‖ * R / (2 * π) ≤ (Nat.cast ∘ fun a => a + 2) m
  --> j : Fin 3 → ℤ;  hj : ‖(torusMomentum e (m + 2)) j‖ ≤ R
  ext i
  --> i : Fin 3  ⊢ unwrap ((wrapped m) j) i = j i
  have le := abs_real_inner_le_norm (dualEdge (dualEdge e) i) (torusMomentum e (m + 2) j)
  --> le : |inner ℝ (dualEdge (dualEdge e) i) ((torusMomentum e (m + 2)) j)| ≤ ‖dualEdge (dualEdge e) i‖ * ‖(torusMomentum e (m + 2)) j‖
  grw [hj, (div_le_iff₀ two_pi_pos).1 (big i), torusMomentum,
    inner_dualEdge_latticeVector (cellVolume_dualEdge_pos he), abs_mul, abs_of_pos (by positivity),
    Function.comp] at le
  --> le : 2 * π / ↑(m + 2) * |↑(j i)| ≤ ↑(m + 2) * (2 * π)
  field_simp at le
  --> le : |↑(j i)| ≤ ↑(m + 2) ^ 2
  have : |j i| ≤ ((m + 2) ^ 2 : ℕ) := mod_cast le
  exact (ZMod.valMinAbs_spec ..).2 ⟨rfl, by grind⟩

/-- In the end, differences of bounded momenta don't wrap around. -/
theorem eventually_unwrap_sub (R R' : ℝ) :
    ∀ᶠ m in atTop, ∀ k l : Momentum m, ‖vector e k‖ ≤ R →
      ‖vector e l‖ ≤ R' → unwrap (k - l) = unwrap k - unwrap l ∧ ‖vector e (k - l)‖ ≤ R + R' :=
  (eventually_unwrap he (R + R')).mono fun m h k l hk hl => by
    --> ⊢ unwrap (k - l) = unwrap k - unwrap l ∧ ‖vector e (k - l)‖ ≤ R + R'
    have le := (congrArg norm (map_sub ..)).trans_le (norm_sub_le_of_le hk hl)
    --> le : ‖(torusMomentum e (m + 2)) (unwrap k - unwrap l)‖ ≤ R + R'
    have eq : unwrap (k - l) = unwrap k - unwrap l := by simpa using h _ le
    exact ⟨eq, by rwa [vector, eq]⟩

theorem Nears.sub (h : Nears e g x) (h' : Nears e g' y) : Nears e (fun m => g m - g' m) (x - y) :=
  (Tendsto.sub h h').congr' (by
    --> ⊢ (fun x => vector e (g x) - vector e (g' x)) =ᶠ[atTop] fun m => vector e ((fun m => g m - g' m) m)
    filter_upwards [eventually_unwrap_sub he (‖x‖ + 1) (‖y‖ + 1), h.bounded, h'.bounded]
      with m h a b
    --> m : ℕ
    --> h : ∀ (k l : Momentum m), ‖vector e k‖ ≤ ‖x‖ + 1 → ‖vector e l‖ ≤ ‖y‖ + 1 → unwrap (k - l) = unwrap k - unwrap l ∧ ‖vector e (k - l)‖ ≤ ‖x‖ + 1 + (‖y‖ + 1)
    --> a : ‖vector e (g m)‖ ≤ ‖x‖ + 1;  b : ‖vector e (g' m)‖ ≤ ‖y‖ + 1
    --> ⊢ vector e (g m) - vector e (g' m) = vector e (g m - g' m)
    simp [vector, (h _ _ a b).1])

variable (e m) in
/-- The point of the lattice in whose cell `x` lies. -/
def nearest : Space → Fin 3 → ℤ := latticeIndex (dualEdge e) (2 * π / (m + 2 : ℕ))

/-- Every vector is the limit of the momenta in whose cells it lies. -/
theorem nears_nearest (x : Space) :
    (∀ᶠ m in atTop, unwrap (wrapped m (nearest e m x)) = nearest e m x) ∧
    Nears e (fun m => wrapped m (nearest e m x)) x :=
  have lim : Tendsto (fun m => torusMomentum e (m + 2) (nearest e m x)) atTop (𝓝 x) :=
    tendsto_latticeVector_latticeIndex (cellVolume_dualEdge_pos he)
      (tendsto_momentum_spacing (tendsto_add_atTop_nat 2)) x
  have same := (lim.norm.eventually_le_const (lt_add_one _)).mp
    ((eventually_unwrap he (‖x‖ + 1)).mono fun m h => h (nearest e m x))
  ⟨same, lim.congr' (same.mono fun _ h => by simp only [vector, h])⟩

/-- **Riemann sums converge.** The limit function is bounded and has a bounded support, so its
product with any locally integrable function is integrable. -/
theorem TendsCompact.sum (h : TendsCompact e F f) :
    (∀ v, LocallyIntegrable v → Integrable fun x => v x * f x) ∧
    Tendsto (fun m => perVolume (invVolume e m) (F m)) atTop (𝓝 (overMomenta f)) := by
  obtain ⟨⟨R, support⟩, C, pos, bounded⟩ := And.intro h.2 h.exists_le
  -- Extend each function to one that is constant on the cells of the reciprocal lattice.
  --> R : ℝ;  support : ∀ᶠ (m : ℕ) in atTop, ∀ (k : Momentum m), F m k ≠ 0 → ‖vector e k‖ ≤ R;  C : ℝ
  --> pos : C ≥ 0;  bounded : ∀ᶠ (m : ℕ) in atTop, ∀ (k : Momentum m), |F m k| ≤ C
  let step (m x) :=
    Set.indicator (univ.image (unwrap (m := m))) (F m <| wrapped m ·) (nearest e m x)
  have hm (m) : AEStronglyMeasurable (step m) :=
    (Measurable.fun_comp (f := nearest e m) .of_discrete
      (measurable_latticeIndex ..)).aestronglyMeasurable
  have lim : ∀ᵐ x, Tendsto (step · x) atTop (𝓝 (f x)) := h.limit.mono fun x h =>
    (h _ (nears_nearest he x).2).congr' ((nears_nearest he x).1.mono fun m h =>
      (Set.indicator_of_mem (mem_coe.2 (mem_image.2 ⟨_, mem_univ _, h⟩)) (F m <| wrapped m ·)).symm)
  let ball := Metric.closedBall (0 : Space) (R + 2 * π * ∑ i, ‖dualEdge e i‖)
  have le : ∀ᶠ m in atTop, ∀ x, ‖step m x‖ ≤ ball.indicator (fun _ => C) x := by
    filter_upwards [support, bounded] with m support bounded x
    --> m : ℕ;  support : ∀ (k : Momentum m), F m k ≠ 0 → ‖vector e k‖ ≤ R
    --> bounded : ∀ (k : Momentum m), |F m k| ≤ C;  x : Space
    obtain zero | ne := eq_or_ne (step m x) 0
    --> zero : step m x = 0
    · simpa [zero] using Set.indicator_nonneg (fun _ _ => pos) x
    --> ne : step m x ≠ 0
    obtain ⟨k, -, eq⟩ := mem_image.1 (Set.mem_of_indicator_ne_zero ne)
    --> k : Momentum m;  eq : unwrap k = nearest e m x
    rw [show step m x = F m k by simp [step, ← eq]] at ne ⊢
    --> ne : F m k ≠ 0  ⊢ ‖F m k‖ ≤ ball.indicator (fun x => C) x
    refine (bounded k).trans (Set.indicator_of_mem (mem_closedBall_zero_iff.2 ?_) fun _ => C).ge
    --> ⊢ ‖x‖ ≤ R + 2 * π * ∑ i, ‖dualEdge e i‖
    grw [norm_le_insert' x (vector e k), support k ne, vector, eq, torusMomentum, nearest,
      norm_sub_latticeVector_le (cellVolume_dualEdge_pos he) (by positivity),
      div_le_self two_pi_pos.le (mod_cast by omega)]
  -- Dominated convergence applies to these step functions.
  --> le : ∀ᶠ (m : ℕ) in atTop, ∀ (x : Space), ‖step m x‖ ≤ ball.indicator (fun x => C) x
  have cut {v : Space → ℝ} (hv : LocallyIntegrable v) : Integrable (ball.indicator v) :=
    (hv.integrableOn_isCompact (isCompact_closedBall ..)).integrable_indicator
      measurableSet_closedBall
  refine ⟨fun v hv => ((cut hv).norm.mul_const C).mono'
      (hv.aestronglyMeasurable.mul (aestronglyMeasurable_of_tendsto_ae _ hm lim))
      (lim.mono fun x h => ?_),
    ((tendsto_integral_filter_of_dominated_convergence _ (.of_forall hm)
      (le.mono fun _ => .of_forall) (cut (locallyIntegrable_const C)) lim).const_mul _).congr
      fun m => ?_⟩
  --> v : Space → ℝ;  hv : LocallyIntegrable v volume;  x : Space
  --> h : Tendsto (fun x_1 => step x_1 x) atTop (𝓝 (f x))  ⊢ ‖v x * f x‖ ≤ ‖ball.indicator v x‖ * C
  · grw [norm_mul, le_of_tendsto h.norm (le.mono fun _ h => h x)]
    --> ⊢ ‖v x‖ * ball.indicator (fun x => C) x ≤ ‖ball.indicator v x‖ * C
    by_cases hx : x ∈ ball <;> simp [hx]
  --> m : ℕ  ⊢ ((2 * π) ^ 3)⁻¹ * ∫ (a : Space), step m a ∂volume = perVolume (invVolume e m) (F m)
  simp only [step, nearest]
  --> ⊢ ((2 * π) ^ 3)⁻¹ * ∫ (a : Space), (↑(image unwrap univ)).indicator (fun x => F m ((wrapped m) x)) (latticeIndex (dualEdge e) (2 * π / ↑(m + 2)) a) ∂volume = perVolume (invVolume e m) (F m)
  rw [integral_comp_latticeIndex (cellVolume_dualEdge_pos he) (by positivity),
    sum_image unwrap_injective.injOn]
  --> ⊢ ((2 * π) ^ 3)⁻¹ * ((2 * π / ↑(m + 2)) ^ 3 * cellVolume (dualEdge e)) • ∑ x, F m ((wrapped m) (unwrap x)) = perVolume (invVolume e m) (F m)
  simp only [wrapped_unwrap, cellVolume_dualEdge, perVolume, invVolume, smul_eq_mul]
  --> ⊢ ((2 * π) ^ 3)⁻¹ * ((2 * π / ↑(m + 2)) ^ 3 * (cellVolume e)⁻¹ * ∑ x, F m x) = (↑(m + 2) ^ 3 * cellVolume e)⁻¹ * ∑ x, F m x
  field

theorem Tends.weakly (h : Tends e F f) : TendsWeakly e F f := fun _ _ h' => by
  --> ⊢ Integrable (fun x => f x * x✝ x) volume ∧ Tendsto (fun m => perVolume (invVolume e m) fun k => F m k * x✝¹ m k) atTop (𝓝 (overMomenta fun x => f x * x✝ x))
  simpa only [mul_comm, mul_one] using
    ((h'.mul h).sum he).imp_left (· _ (locallyIntegrable_const 1))

omit he in
theorem TendsWeakly.sub (h : TendsWeakly e F f) (h' : TendsWeakly e F' f') :
    TendsWeakly e (fun m k => F m k - F' m k) fun x => f x - f' x := fun _ _ t => by
  --> ⊢ Integrable (fun x => (fun x => f x - f' x) x * x✝ x) volume ∧ Tendsto (fun m => perVolume (invVolume e m) fun k => (fun m k => F m k - F' m k) m k * x✝¹ m k) atTop (𝓝 (overMomenta fun x => (fun x => f x - f' x) x * x✝ x))
  simp only [perVolume, overMomenta, sub_mul, sum_sub_distrib, integral_sub (h t).1 (h' t).1,
    mul_sub]
  --> ⊢ Integrable (fun x => f x * x✝ x - f' x * x✝ x) volume ∧ Tendsto (fun m => invVolume e m * ∑ x, F m x * x✝¹ m x - invVolume e m * ∑ x, F' m x * x✝¹ m x) atTop (𝓝 (((2 * π) ^ 3)⁻¹ * ∫ (a : Space), f a * x✝ a ∂volume - ((2 * π) ^ 3)⁻¹ * ∫ (a : Space), f' a * x✝ a ∂volume))
  exact ⟨(h t).1.sub (h' t).1, (h t).2.sub (h' t).2⟩

/-! ### Uniform bounds and convolutions -/

/-- If functions converge at every point, then bounds on their limit hold uniformly in a ball. -/
theorem exists_eventually_lt {S : Set ℝ} (h : ∀ x, TendsAt e F f x) (lt : ∀ x, ∃ c ∈ S, f x < c)
    (R : ℝ) : ∃ c ∈ S, ∀ᶠ m in atTop, ∀ k, ‖vector e k‖ ≤ R → F m k < c := by
  classical
  simp only [← mem_closedBall_zero_iff]
  -- By compactness, it is enough to find a bound near each point `x`.
  --> ⊢ ∃ c ∈ S, ∀ᶠ (m : ℕ) in atTop, ∀ (k : Momentum m), vector e k ∈ Metric.closedBall 0 R → F m k < c
  refine (isCompact_closedBall 0 R).induction_on
    (p := fun U => ∃ c ∈ S, ∀ᶠ m in atTop, ∀ k, vector e k ∈ U → F m k < c)
    ((lt 0).imp (by simp +contextual))
    (fun _ _ le ⟨c, hc, h⟩ => ⟨c, hc, h.mono fun _ h k hk => h k (le hk)⟩)
    (fun _ _ ⟨a, ha, h⟩ ⟨b, hb, h'⟩ => ⟨max a b, max_rec' _ ha hb,
      (h.and h').mono fun _ h k hk => lt_max_iff.2 (hk.imp (h.1 k) (h.2 k))⟩) fun x _ => ?_
  -- Otherwise some sequence that tends to `x` breaks the bound infinitely often.
  --> x : Space;  x✝ : x ∈ Metric.closedBall 0 R
  --> ⊢ ∃ t ∈ 𝓝[Metric.closedBall 0 R] x, ∃ c ∈ S, ∀ᶠ (m : ℕ) in atTop, ∀ (k : Momentum m), vector e k ∈ t → F m k < c
  obtain ⟨c, hc, lt⟩ := lt x
  --> c : ℝ;  hc : c ∈ S;  lt : f x < c
  by_contra! bad
  --> bad : ∀ t ∈ 𝓝[Metric.closedBall 0 R] x, ∀ c ∈ S, ∃ᶠ (x : ℕ) in atTop, ∃ k, vector e k ∈ t ∧ c ≤ F x k
  --> ⊢ False
  obtain ⟨φ, mono, bad⟩ := extraction_forall_of_frequently fun i : ℕ =>
    bad (Metric.ball x (1 / (i + 1)))
      (nhdsWithin_le_nhds (Metric.ball_mem_nhds _ (by positivity))) c hc
  --> φ : ℕ → ℕ;  mono : StrictMono φ
  --> bad : ∀ (n : ℕ), ∃ k, vector e k ∈ Metric.ball x (1 / (↑n + 1)) ∧ c ≤ F (φ n) k
  have pick (m) : ∃ k, (∀ i, φ i = m → dist (vector e k) x < 1 / (i + 1) ∧ c ≤ F m k) ∧
      (m ∉ Set.range φ → k = wrapped m (nearest e m x)) := by
    obtain ⟨i, rfl⟩ | out := em (m ∈ Set.range φ)
    --> i : ℕ
    --> ⊢ ∃ k, (∀ (i_1 : ℕ), φ i_1 = φ i → dist (vector e k) x < 1 / (↑i_1 + 1) ∧ c ≤ F (φ i) k) ∧ (φ i ∉ Set.range φ → k = (wrapped (φ i)) (nearest e (φ i) x))
    exacts [by simpa [mono.injective.eq_iff] using bad i,
      ⟨_, fun i h => (out ⟨i, h⟩).elim, fun _ => rfl⟩]
  choose g on off using pick
  --> g : (m : ℕ) → Momentum m
  --> on : ∀ (m i : ℕ), φ i = m → dist (vector e (g m)) x < 1 / (↑i + 1) ∧ c ≤ F m (g m)
  --> off : ∀ m ∉ Set.range φ, g m = (wrapped m) (nearest e m x)
  refine (mono.tendsto_atTop.eventually
    ((h x g (Metric.tendsto_nhds.2 fun ε pos => ?_)).eventually_lt_const lt)).exists.elim
    fun i => (on _ i rfl).2.not_gt
  --> ε : ℝ;  pos : ε > 0  ⊢ ∀ᶠ (x_1 : ℕ) in atTop, dist (vector e (g x_1)) x < ε
  obtain ⟨j, small⟩ := exists_nat_one_div_lt pos
  --> j : ℕ;  small : 1 / (↑j + 1) < ε
  filter_upwards [Metric.tendsto_nhds.1 (nears_nearest he x).2 ε pos, eventually_ge_atTop (φ j)]
    with m near late
  --> m : ℕ;  near : dist (vector e ((wrapped m) (nearest e m x))) x < ε;  late : φ j ≤ m
  --> ⊢ dist (vector e (g m)) x < ε
  obtain ⟨i, rfl⟩ | out := em (m ∈ Set.range φ)
  --> i : ℕ;  near : dist (vector e ((wrapped (φ i)) (nearest e (φ i) x))) x < ε;  late : φ j ≤ φ i
  --> ⊢ dist (vector e (g (φ i))) x < ε
  exacts [((on _ i rfl).1.trans_le (by grw [mono.le_iff_le.1 late])).trans small, by
    --> near : dist (vector e ((wrapped m) (nearest e m x))) x < ε;  late : φ j ≤ m;  out : m ∉ Set.range φ
    --> ⊢ dist (vector e (g m)) x < ε
    rwa [off m out]]

/-- A bound on a product holds uniformly, if it holds along every convergent sequence. -/
theorem TendsCompact.eventually_mul_lt (h : TendsCompact e F f) {c : ℝ} (pos : 0 < c)
    (lt : ∀ x g, Nears e g x → ∀ᶠ m in atTop, F m (g m) * F' m (g m) < c) :
    ∀ᶠ m in atTop, ∀ k, F m k * F' m k < c := by
  obtain ⟨R, small⟩ := h.2
  --> R : ℝ;  small : ∀ᶠ (m : ℕ) in atTop, ∀ (k : Momentum m), F m k ≠ 0 → ‖vector e k‖ ≤ R
  obtain ⟨_, rfl, all⟩ := exists_eventually_lt he (S := {1}) (f := 0)
    (F := fun m k => if F m k * F' m k < c then 0 else 1)
    (fun x g near => tendsto_const_nhds.congr' ((lt x g near).mono (by simp +contextual)))
    (by simp) R
  --> all : ∀ᶠ (m : ℕ) in atTop, ∀ (k : Momentum m), ‖vector e k‖ ≤ R → (if F m k * F' m k < c then 0 else 1) < 1
  filter_upwards [small, all] with m small all k
  --> m : ℕ;  small : ∀ (k : Momentum m), F m k ≠ 0 → ‖vector e k‖ ≤ R
  --> all : ∀ (k : Momentum m), ‖vector e k‖ ≤ R → (if F m k * F' m k < c then 0 else 1) < 1
  --> k : Momentum m
  by_cases zero : F m k = 0
  --> zero : F m k = 0
  exacts [by simpa [zero], by grind [all k (small k zero)]]

/-- If one factor is the indicator of a set, we need to bound the other only at its limit points. -/
theorem TendsCompact.eventually_mul_lt_of_binary (h : TendsCompact e F f) {c : ℝ}
    (binary : ∀ m k, F m k = 0 ∨ F m k = 1) (h' : ∀ x, TendsAt e F' f' x) (pos : 0 < c)
    (lt : ∀ x g, Nears e g x → (∃ᶠ m in atTop, F m (g m) ≠ 0) → f' x < c) :
    ∀ᶠ m in atTop, ∀ k, F m k * F' m k < c := h.eventually_mul_lt he pos fun x g near => by
  --> ⊢ ∀ᶠ (m : ℕ) in atTop, F m (g m) * F' m (g m) < c
  by_cases! often : ∃ᶠ m in atTop, F m (g m) ≠ 0
  --> often : ∃ᶠ (m : ℕ) in atTop, F m (g m) ≠ 0
  · filter_upwards [(h' x g near).eventually_lt_const (lt x g near often)] with m
    --> m : ℕ  ⊢ F' m (g m) < c → F m (g m) * F' m (g m) < c
    obtain b | b := binary m (g m) <;> simp [b, pos]
  --> often : ∀ᶠ (x : ℕ) in atTop, F x (g x) = 0
  · exact often.mono (by simp +contextual [pos])

/-- Functions that converge at every point are locally bounded. -/
theorem Tends.of_forall (h : ∀ x, TendsAt e F f x) : Tends e F f :=
  ⟨fun R => (exists_eventually_lt he (S := .univ) (F := (|F · ·|)) (fun x g hg => (h x g hg).abs)
    (by simp [exists_gt]) R).imp
    fun _ h => h.2.mono fun _ h k hk => (h k hk).le, .of_forall h⟩

/-- We may reflect the functions in points that converge. -/
theorem TendsCompact.reflect (h : TendsCompact e F f) (hg : Nears e g x) :
    TendsCompact e (fun m k => F m (g m - k)) (f <| x - ·) := by
  obtain ⟨⟨R, support⟩, C, -, bounded⟩ := And.intro h.2 h.exists_le
  --> R : ℝ;  support : ∀ᶠ (m : ℕ) in atTop, ∀ (k : Momentum m), F m k ≠ 0 → ‖vector e k‖ ≤ R;  C : ℝ
  --> bounded : ∀ᶠ (m : ℕ) in atTop, ∀ (k : Momentum m), |F m k| ≤ C
  refine ⟨⟨fun _ => ⟨C, bounded.mono fun _ h _ _ => h _⟩,
    ((Measure.measurePreserving_sub_left _ x).quasiMeasurePreserving.ae h.limit).mono
      fun _ h _ hg' => h _ (hg.sub he hg')⟩, ‖x‖ + 1 + R, ?_⟩
  --> ⊢ ∀ᶠ (m : ℕ) in atTop, ∀ (k : Momentum m), F m (g m - k) ≠ 0 → ‖vector e k‖ ≤ ‖x‖ + 1 + R
  filter_upwards [support, hg.bounded, eventually_unwrap_sub he (‖x‖ + 1) R] with m a b h k ne
  --> m : ℕ;  a : ∀ (k : Momentum m), F m k ≠ 0 → ‖vector e k‖ ≤ R;  b : ‖vector e (g m)‖ ≤ ‖x‖ + 1
  --> h : ∀ (k l : Momentum m), ‖vector e k‖ ≤ ‖x‖ + 1 → ‖vector e l‖ ≤ R → unwrap (k - l) = unwrap k - unwrap l ∧ ‖vector e (k - l)‖ ≤ ‖x‖ + 1 + R
  --> k : Momentum m;  ne : F m (g m - k) ≠ 0
  simpa using (h _ _ b (a _ ne)).2

/-- **Convolutions converge at every point.** -/
theorem TendsWeakly.convolve (h : TendsWeakly e F f) (h' : TendsCompact e F' f') (x : Space) :
    TendsAt e (fun m => convolve (perVolume (invVolume e m)) (F m) (F' m))
      (convolve overMomenta f f') x := fun _ hg => (h (h'.reflect he hg)).2

theorem TendsCompact.convolve (h : TendsCompact e F f) (h' : TendsCompact e F' f') :
    TendsCompact e (fun m => convolve (perVolume (invVolume e m)) (F m) (F' m))
      (convolve overMomenta f f') := by
  obtain ⟨⟨A, a⟩, B, b⟩ := And.intro h.2 h'.reverse.2
  --> A : ℝ;  a : ∀ᶠ (m : ℕ) in atTop, ∀ (k : Momentum m), F m k ≠ 0 → ‖vector e k‖ ≤ A;  B : ℝ
  --> b : ∀ᶠ (m : ℕ) in atTop, ∀ (k : Momentum m), F' m (-k) ≠ 0 → ‖vector e k‖ ≤ B
  refine ⟨.of_forall he ((h.weakly he).convolve he h'), A + B, ?_⟩
  --> ⊢ ∀ᶠ (m : ℕ) in atTop, ∀ (k : Momentum m), Boxes.convolve (perVolume (invVolume e m)) (F m) (F' m) k ≠ 0 → ‖vector e k‖ ≤ A + B
  filter_upwards [a, b, eventually_unwrap_sub he A B] with m a b h q ne
  --> m : ℕ;  a : ∀ (k : Momentum m), F m k ≠ 0 → ‖vector e k‖ ≤ A
  --> b : ∀ (k : Momentum m), F' m (-k) ≠ 0 → ‖vector e k‖ ≤ B
  --> h : ∀ (k l : Momentum m), ‖vector e k‖ ≤ A → ‖vector e l‖ ≤ B → unwrap (k - l) = unwrap k - unwrap l ∧ ‖vector e (k - l)‖ ≤ A + B
  --> q : Momentum m;  ne : Boxes.convolve (perVolume (invVolume e m)) (F m) (F' m) q ≠ 0
  --> ⊢ ‖vector e q‖ ≤ A + B
  obtain ⟨k, -, ne⟩ := exists_ne_zero_of_sum_ne_zero (right_ne_zero_of_mul ne)
  --> k : Momentum m;  ne : F m k * F' m (q - k) ≠ 0
  simpa using
    (h k (k - q) (a k (left_ne_zero_of_mul ne)) (b _ (by simpa using right_ne_zero_of_mul ne))).2

end Jellium.Boxes

end

end Jellium.Upper.Boxes.Limits

section Jellium.Upper.Boxes.Potential

/-!
# The potential of a box

The window that fits a periodic state into the background multiplies `1 / r` by its autocorrelation.
That product is positive both in space and in momentum, as our estimates need. Its transform tends
to `4π / q²`, because this holds for each Gaussian in `1 / r`, and Bessel's inequality bounds the
wide ones.

The main statements are `not_isLowerBound_of_damped`, `boxPotential_nonneg` and
`tendsWeakly_boxPotential`.
-/

open MeasureTheory Filter Finset Real Jellium.Math
open scoped Topology Shortcuts ComplexConjugate

noncomputable section

namespace Jellium.Boxes

/-- **Fatou's lemma**, for real integrals. We state it with a minimum, so that it gives a limit. -/
theorem tendsto_min_integral {X : Type*} [MeasurableSpace X] {μ : Measure X} {F : ℕ → X → ℝ}
    {f : X → ℝ} (hF : ∀ m, Integrable (F m) μ) (hf : Integrable f μ) (pos : ∀ m, 0 ≤ᵐ[μ] F m)
    (lim : ∀ᵐ x ∂μ, Tendsto (F · x) atTop (𝓝 (f x))) :
    Tendsto (fun m => min (∫ x, F m x ∂μ) (∫ x, f x ∂μ)) atTop (𝓝 (∫ x, f x ∂μ)) :=
  (tendsto_integral_of_dominated_convergence _ (fun m => ((hF m).inf hf).1) hf.abs
    (fun m => (pos m).mono fun _ => by simp; grind) (lim.mono fun x h => by
      --> ⊢ Tendsto (fun n => (F n ⊓ f) x) atTop (𝓝 (f x))
      simpa using h.min (tendsto_const_nhds (x := f x)))).squeeze tendsto_const_nhds
    (fun m => le_min (integral_mono ((hF m).inf hf) (hF m) inf_le_left)
      (integral_mono ((hF m).inf hf) hf inf_le_right)) fun _ => min_le_right ..

/-- **Fubini's theorem** for a positive mixture `K` of the function `k`. -/
theorem integral_of_mixture {K : ℝ → Space → ℝ} {k f : Space → ℝ} (hK : Measurable K.uncurry)
    (pos : ∀ t x, 0 ≤ K t x) (h : ∀ x ≠ 0, ∫ t in Set.Ioi 0, K t x = k x ∧ k x ≠ 0)
    (hf : AEStronglyMeasurable f) (hi : Integrable fun x => k x * f x) :
    IntegrableOn (fun t => ∫ x, K t x * f x) (.Ioi 0) ∧
    ∫ t in Set.Ioi 0, ∫ x, K t x * f x = ∫ x, k x * f x := by
  replace h := (volume.ae_ne 0).mono h
  --> h : ∀ᵐ (x : Space), ∫ (t : ℝ) in Set.Ioi 0, K t x = k x ∧ k x ≠ 0
  have both := (integrable_prod_iff' (hK.aestronglyMeasurable.fun_mul hf.comp_snd)).2
    ⟨h.mono fun x h => (Integrable.of_integral_ne_zero (h.1.trans_ne h.2)).mul_const (f x),
      hi.norm.congr (h.mono fun x h => by
        --> x : Space;  h : ∫ (t : ℝ) in Set.Ioi 0, K t x = k x ∧ k x ≠ 0
        --> ⊢ (fun a => ‖k a * f a‖) x = (fun y => ∫ (x : ℝ) in Set.Ioi 0, ‖Function.uncurry K (x, y) * f (x, y).2‖ ∂volume) x
        simp [abs_of_nonneg (pos _ x), integral_mul_const, ← h.1,
          integral_nonneg (f := (K · x)) (pos · x)])⟩
  --> both : Integrable (fun i => Function.uncurry K i * f i.2) ((volume.restrict (Set.Ioi 0)).prod volume)
  exact ⟨both.integral_prod_left,
    (integral_integral_swap both).trans
      (integral_congr_ae (h.mono fun x h => by simp only [integral_mul_const, h.1]))⟩

/-- The transform of the Gaussian `2 / √π * exp (-t² r²)`. -/
def coulombSlice (t : ℝ) (q : Space) : ℝ := 2 * π / |t| ^ 3 * gaussian (4 * t ^ 2)⁻¹ q

/-- The transforms of the Gaussians add up to `4π / q²`. -/
theorem integral_coulombSlice (q : Space) (hq : q ≠ 0) :
    ∫ t in Set.Ioi 0, coulombSlice t q = coulombHat q ∧ coulombHat q ≠ 0 := by
  have h := integral_comp_rpow_Ioi (fun s => π * exp (-(‖q‖ ^ 2 / 4) * s)) (p := -2) (by simp)
  --> h : ∫ (x : ℝ) in Set.Ioi 0, (|(-2)| * x ^ (-2 - 1)) • (π * rexp (-(‖q‖ ^ 2 / 4) * x ^ (-2))) = ∫ (y : ℝ) in Set.Ioi 0, π * rexp (-(‖q‖ ^ 2 / 4) * y)
  rw [integral_const_mul, integral_exp_mul_Ioi (neg_neg_of_pos (by positivity)), mul_zero,
    exp_zero] at h
  --> h : … = π * (-1 / -(‖q‖ ^ 2 / 4))
  unfold coulombHat
  --> ⊢ ∫ (t : ℝ) in Set.Ioi 0, coulombSlice t q = 4 * π / ‖q‖ ^ 2 ∧ 4 * π / ‖q‖ ^ 2 ≠ 0
  refine ⟨(setIntegral_congr_fun measurableSet_Ioi fun t (ht : 0 < t) => ?_).trans
      (h.trans (by field)),
    by positivity⟩
  --> t : ℝ;  ht : 0 < t
  --> ⊢ coulombSlice t q = (|(-2)| * t ^ (-2 - 1)) • (π * rexp (-(‖q‖ ^ 2 / 4) * t ^ (-2)))
  norm_num [coulombSlice, gaussian, abs_of_pos ht]
  --> ⊢ 2 * π / t ^ 3 * rexp (-((t ^ 2)⁻¹ * (1 / 4) * ‖q‖ ^ 2)) = 2 * (t ^ 3)⁻¹ * (π * rexp (-(‖q‖ ^ 2 / 4 * (t ^ 2)⁻¹)))
  ring_nf

theorem locallyIntegrable_coulombHat : LocallyIntegrable coulombHat := fun x =>
  have pos : 0 < ‖x‖ + 1 := by positivity
  ⟨Metric.ball 0 (‖x‖ + 1), Metric.isOpen_ball.mem_nhds (by simp),
    (Integrable.of_integral_ne_zero
      ((integral_coulombHat_near pos).trans_ne (by positivity))).integrableOn.congr_fun
      (fun _ h => ite_eq_left (mem_ball_zero_iff.1 h).le) measurableSet_ball⟩

theorem re_hat_ofReal {f : Space → ℝ} (hf : Integrable f) (k : Space) :
    (hat (f ·) k).re = ∫ r, f r * cos (inner ℝ k r) :=
  (integral_re (integrable_fourierWave_mul hf.ofReal)).symm.trans
    (by simp [fourierWave, Complex.exp_re, mul_comm])

variable (e : Fin 3 → Space) (m : ℕ)

/-! ### The damped potential -/

/-- The autocorrelation of the window of box `m`. -/
def damping : Space → ℝ := autocorrelation (tilingWeight e (m + 2))

/-- The transform of the damped Coulomb potential. -/
def boxPotential (k : Momentum m) : ℝ := ∫ r, cos (inner ℝ (vector e k) r) / ‖r‖ * damping e m r

/-- The transform of the damped Gaussian `2 / √π * exp (-t² r²)`. Its integral over `t > 0` is
`boxPotential`. -/
def boxSlice (t : ℝ) (k : Momentum m) : ℝ :=
  ∫ r, 2 / √π * gaussian (t ^ 2) r * (damping e m r * cos (inner ℝ (vector e k) r))

variable {e m} (he : 0 < cellVolume e) {t : ℝ}
include he

variable (m) in
theorem isTilingWeight_box : IsTilingWeight e (m + 2) (tilingWeight e (m + 2)) :=
  isTilingWeight_tilingWeight he (by omega)

/-- **Boxes give upper bounds.** Suppose that infinitely many have a periodic state with a bounded
kinetic energy `k`, whose energy with the damped potential is at most `u m`. Then no number above
the limit of `u` is a lower bound. -/
theorem not_isLowerBound_of_damped {up : ℕ → ℕ} {u : ℕ → ℝ} {a b : ℝ} (lim : Tendsto u atTop (𝓝 a))
    (lt : a < b)
    (states : ∃ᶠ m in atTop, ∃ k h, HasPeriodicState e (m + 2) (up (m + 2)) k h ∧ k ≤ t ∧
      k + (∫ r, h r / ‖r‖ * damping e m r) / 2 ≤ u m) : ¬IsLowerBound e up b := fun low => by
  --> ⊢ False
  obtain ⟨ε, pos, small⟩ := exists_pos_mul_lt (sub_pos.2 lt) t
  --> ε : ℝ;  pos : 0 < ε;  small : t * ε < b - a
  obtain ⟨⟨D, le⟩, grows⟩ := And.intro (exists_finite_size_bound he pos) (tendsto_add_atTop_nat 2)
  --> grows : Tendsto (fun a => a + 2) atTop atTop;  D : ℝ
  --> le : ∀ (n up : ℕ) (t : ℝ) (h : Space → ℝ) (b : ℝ), HasPeriodicState e n up t h → (∀ (ψ : (Fin (n ^ 3) → Space) → ℝ), IsState (n ^ 3) up ψ → ↑n ^ 3 * b ≤ energy (potential e n) ψ) → b ≤ (1 + ε) * t + (∫ (r : Space), h r / ‖r‖ * autocorrelation (tilingWeight e n) r) / 2 + D / √↑n
  suffices b - t * ε ≤ a + 0 by linarith
  refine ge_of_tendsto_of_frequently (lim.add
    ((tendsto_sqrt_atTop.comp (tendsto_natCast_atTop_atTop.comp grows)).const_div_atTop D)) ?_
  --> ⊢ ∃ᶠ (c : ℕ) in atTop, b - t * ε ≤ u c + D / ((fun x => √x) ∘ Nat.cast ∘ fun a => a + 2) c
  refine states.mp ((grows.eventually low).mono fun m low ⟨k, h, state, kinetic, total⟩ => ?_)
  --> m : ℕ
  --> low : ∀ (ψ : (Fin ((m + 2) ^ 3) → Space) → ℝ), IsState ((m + 2) ^ 3) (up (m + 2)) ψ → ↑(m + 2) ^ 3 * b ≤ energy (potential e (m + 2)) ψ
  --> x✝ : ∃ k h, HasPeriodicState e (m + 2) (up (m + 2)) k h ∧ k ≤ t ∧ k + (∫ (r : Space), h r / ‖r‖ * damping e m r) / 2 ≤ u m
  --> k : ℝ;  h : Space → ℝ;  state : HasPeriodicState e (m + 2) (up (m + 2)) k h;  kinetic : k ≤ t
  --> total : k + (∫ (r : Space), h r / ‖r‖ * damping e m r) / 2 ≤ u m
  --> ⊢ b - t * ε ≤ u m + D / ((fun x => √x) ∘ Nat.cast ∘ fun a => a + 2) m
  simp only [damping, Function.comp] at total ⊢
  --> total : k + (∫ (r : Space), h r / ‖r‖ * autocorrelation (tilingWeight e (m + 2)) r) / 2 ≤ u m
  --> ⊢ b - t * ε ≤ u m + D / √↑(m + 2)
  linear_combination le _ _ _ _ _ state low + total + ε * kinetic

theorem integrable_damped {f : Space → ℝ} (hf : Continuous f) :
    Integrable fun r => f r / ‖r‖ * damping e m r :=
  (isTilingWeight_box m he).integrable_mul_autocorrelation
    (by simpa [div_eq_mul_inv] using locallyIntegrable_one_div_norm.continuous_mul hf)

theorem integrable_damping : Integrable (damping e m) := by
  simpa [damping] using
    (isTilingWeight_box m he).integrable_mul_autocorrelation (locallyIntegrable_const 1)

/-- The energy of a hole that is a sum of waves. -/
theorem integral_waves {ι : Type*} [Fintype ι] (c : ι → ℝ) (k : ι → Momentum m) :
    ∫ r, (∑ i, c i * cos (inner ℝ (vector e (k i)) r)) / ‖r‖ * damping e m r =
      ∑ i, boxPotential e m (k i) * c i := by
  simp only [sum_div, sum_mul]
  --> ⊢ ∫ (r : Space), ∑ i, … / ‖r‖ * damping e m r = ∑ i, boxPotential e m (k i) * c i
  rw [integral_finsetSum _ fun _ _ => integrable_damped he (by fun_prop)]
  --> ⊢ ∑ i, ∫ (a : Space), c i * cos (inner ℝ (vector e (k i)) a) / ‖a‖ * damping e m a = ∑ i, boxPotential e m (k i) * c i
  simp only [mul_div_assoc, mul_assoc, integral_const_mul, mul_comm _ (c _), boxPotential]

/-! ### Its transform -/

/-- The transform of an autocorrelation is a square. -/
theorem re_hat_damping (k : Space) :
    (hat (damping e m ·) k).re = invVolume e m * ‖hat (tilingWeight e (m + 2) ·) k‖ ^ 2 := by
  have hw := isTilingWeight_box m he
  --> hw : IsTilingWeight e (m + 2) (tilingWeight e (m + 2))
  have hi := integrable_fourierWave_mul (k := fun _ => k) (x := id) hw.integrable.ofReal
  --> hi : Integrable (fun p => fourierWave k (id p) * ↑(tilingWeight e (m + 2) p)) volume
  rw [re_hat_ofReal (integrable_damping he), invVolume, eq_inv_mul_iff_mul_eq₀ (by positivity),
    mul_comm]
  --> ⊢ (∫ (r : Space), damping e m r * cos (inner ℝ k r)) * (↑(m + 2) ^ 3 * cellVolume e) = …
  simp only [mul_comm _ (cos _), damping]
  --> ⊢ (∫ (r : Space), cos (inner ℝ k r) * autocorrelation (tilingWeight e (m + 2)) r) * (↑(m + 2) ^ 3 * cellVolume e) = …
  rw [← hw.integral_integral_comp_sub he (Continuous.locallyIntegrable (by fun_prop)),
    ← real_inner_self_eq_norm_sq]
  --> ⊢ ∫ (x : Space) (y : Space), cos (inner ℝ k (x - y)) * (tilingWeight e (m + 2) x * tilingWeight e (m + 2) y) = inner ℝ (hat … k) (hat (fun x => ↑(tilingWeight e (m + 2) x)) k)
  refine .trans (integral_congr_ae (.of_forall fun x => ?_)) (integral_inner hi _)
  --> x : Space
  --> ⊢ (fun x => ∫ (y : Space), …) x = inner ℝ … (fourierWave k (id x) * ↑(tilingWeight e (m + 2) x))
  refine .trans (integral_congr_ae (.of_forall fun y => ?_))
    ((integral_inner hi _).trans (real_inner_comm ..))
  --> y : Space  ⊢ (fun y => …) y = inner ℝ … (fourierWave k (id y) * ↑(tilingWeight e (m + 2) y))
  simp [fourierWave, Complex.exp_re, Complex.exp_im, inner_sub_right, cos_sub]
  --> ⊢ (cos (inner ℝ k x) * cos (inner ℝ k y) + sin (inner ℝ k x) * sin (inner ℝ k y)) * … = cos (inner ℝ k y) * tilingWeight e (m + 2) y * (cos (inner ℝ k x) * tilingWeight e (m + 2) x) + sin (inner ℝ k y) * tilingWeight e (m + 2) y * (sin (inner ℝ k x) * tilingWeight e (m + 2) x)
  ring

/-- **Bessel's inequality**: the plane waves of the box stay orthogonal in the window. -/
theorem perVolume_hat_damping (k : Space) :
    perVolume (invVolume e m) (fun q : Momentum m => (hat (damping e m ·) (k + vector e q)).re) ≤
      1 := by
  obtain ⟨hw, pos⟩ := And.intro (isTilingWeight_box m he) (invVolume_pos (m := m) he)
  --> hw : IsTilingWeight e (m + 2) (tilingWeight e (m + 2));  pos : 0 < invVolume e m
  simp only [re_hat_damping he]
  --> ⊢ (perVolume (invVolume e m) fun q => invVolume e m * ‖hat (fun x => ↑(tilingWeight e (m + 2) x)) (k + vector e q)‖ ^ 2) ≤ 1
  generalize tilingWeight e (m + 2) = w at hw
  --> w : Space → ℝ;  hw : IsTilingWeight e (m + 2) w
  --> ⊢ (perVolume (invVolume e m) fun q => invVolume e m * ‖hat (fun x => ↑(w x)) (k + vector e q)‖ ^ 2) ≤ 1
  have mem (k) : MemLp (fun x => fourierWave k x * √(invVolume e m * w x)) 2 :=
    Continuous.memLp_of_hasCompactSupport
      (by have := hw.1; fun_prop) (hw.2.mono fun _ => mt (by simp +contextual))
  have dot (k l) : inner ℂ (mem k).toLp (mem l).toLp = invVolume e m * hat (w ·) (l - k) := by
    rw [L2.inner_def, hat, ← integral_const_mul]
    --> ⊢ ∫ (a : Space), inner ℂ (↑↑… a) (↑↑… a) = ∫ (a : Space), ↑(invVolume e m) * (fourierWave (l - k) a * ↑(w a))
    refine integral_congr_ae (((mem k).coeFn_toLp.and (mem l).coeFn_toLp).mono fun x h => ?_)
    --> x : Space
    --> h : ↑↑(MemLp.toLp (fun x => fourierWave k x * ↑√(invVolume e m * w x)) ⋯) x = (fun x => fourierWave k x * ↑√(invVolume e m * w x)) x ∧ ↑↑(MemLp.toLp (fun x => fourierWave l x * ↑√(invVolume e m * w x)) ⋯) x = (fun x => fourierWave l x * ↑√(invVolume e m * w x)) x
    --> ⊢ (fun a => …) x = (fun a => …) x
    have root := congrArg Complex.ofReal (sq_sqrt (mul_nonneg pos.le (hw.3 x)))
    --> root : ↑(√(invVolume e m * w x) ^ 2) = ↑(invVolume e m * w x)
    simp only [h, RCLike.inner_apply, map_mul, Complex.conj_ofReal, fourierWave_comm _ x,
      conj_fourierWave, sub_eq_add_neg, fourierWave_add]
    --> ⊢ fourierWave x l * ↑√(invVolume e m * w x) * (fourierWave x (-k) * ↑√(invVolume e m * w x)) = ↑(invVolume e m) * (fourierWave x l * fourierWave x (-k) * ↑(w x))
    push_cast at root; /-> root : ↑√(invVolume e m * w x) ^ 2 = ↑(invVolume e m) * ↑(w x) -/ grobner
  -- The window tiles space, so it integrates a periodic wave as the box does.
  have lattice (j) :
      invVolume e m * hat (w ·) (-torusMomentum e (m + 2) j) = if j = 0 then 1 else 0 := by
    rw [show hat _ _ = ∫ x, w x • torusWave e (m + 2) j x by
        simp [hat, fourierWave, torusWave, mul_comm],
      hw.integral_smul he (by fun_prop) (periodic_torusWave _ he (by omega)),
      integral_torusWave _ he (by omega)]
    --> ⊢ ↑(invVolume e m) * ↑(if j = 0 then ↑(m + 2) ^ 3 * cellVolume e else 0) = if j = 0 then 1 else 0
    split; swap; /-> h✝ : ¬j = 0  ⊢ ↑(invVolume e m) * ↑0 = 0 -/ simp
    --> h✝ : j = 0  ⊢ ↑(invVolume e m) * ↑(↑(m + 2) ^ 3 * cellVolume e) = 1
    rw [← Complex.ofReal_mul, invVolume, inv_mul_cancel₀ (by positivity), Complex.ofReal_one]
  have ortho : Orthonormal ℂ fun q : Momentum m => (mem (-vector e q)).toLp :=
    orthonormal_iff_ite.2 fun p q => by
      --> p q : Momentum m
      --> ⊢ inner ℂ (MemLp.toLp (fun x => fourierWave (-vector e p) x * ↑√(invVolume e m * w x)) ⋯) (MemLp.toLp (fun x => fourierWave (-vector e q) x * ↑√(invVolume e m * w x)) ⋯) = if p = q then 1 else 0
      simpa [dot, vector, neg_add_eq_sub, sub_eq_zero, unwrap_injective.eq_iff, eq_comm (a := q)]
        using lattice (unwrap q - unwrap p)
  have le := ortho.sum_inner_products_le (s := univ) (mem k).toLp
  --> le : ∑ i, ‖inner ℂ (MemLp.toLp (fun x => fourierWave (-vector e i) x * ↑√(invVolume e m * w x)) ⋯) (MemLp.toLp (fun x => fourierWave k x * ↑√(invVolume e m * w x)) ⋯)‖ ^ 2 ≤ ‖MemLp.toLp (fun x => fourierWave k x * ↑√(invVolume e m * w x)) ⋯‖ ^ 2
  rw [Fock.norm_sq_eq_re (mem k).toLp, dot, sub_self,
    show _ * hat (w ·) 0 = 1 by simpa using lattice 0] at le
  --> le : … ≤ Complex.re 1
  simpa [dot, perVolume, mul_sum, mul_pow, sq (invVolume e m), mul_assoc] using le

/-- The transform of a damped Gaussian is a Gaussian mean of that of the damping. -/
theorem boxSlice_eq {a : ℝ} (ha : 0 < a) (dual : (4 * a)⁻¹ = t ^ 2) (q : Momentum m) :
    letI f (k) := gaussian a k * hat (damping e m ·) (k + vector e q)
    Integrable f ∧ boxSlice e m t q = 2 / √π / gaussianMass a * ∫ k, RCLike.re (f k) := by
  have := gaussianMass_pos ha
  --> this : 0 < gaussianMass a
  have hA := integrable_damping (m := m) he
  --> hA : Integrable (damping e m) volume
  have hi (q) : Integrable fun k => gaussian a k * hat (damping e m ·) (k + q) :=
    (integrable_gaussian ha).ofReal.mul_bdd
      ((continuous_hat hA.ofReal).comp (by fun_prop)).aestronglyMeasurable
      (.of_forall fun _ => norm_hat_le ..)
  refine ⟨hi _, ?_⟩
  --> ⊢ boxSlice e m t q = 2 / √π / gaussianMass a * ∫ (k : Space), RCLike.re ((fun k => ↑(gaussian a k) * hat (fun x => ↑(damping e m x)) (k + vector e q)) k)
  have swap : ∫ k, gaussian a k * hat (damping e m ·) (k + vector e q) =
      gaussianMass a * hat (fun r => (gaussian (t ^ 2) r * damping e m r : ℝ)) (vector e q) := by
    convert integral_gaussian_mul_hat ha
      (integrable_fourierWave_mul (k := fun _ => vector e q) (x := id) hA.ofReal) using 2
    --> ⊢ (fun k => …) = fun k => ↑(gaussian a k) * hat (fun p => fourierWave (vector e q) (id p) * ↑(damping e m p)) k
    · simp only [hat, fourierWave_comm (_ + _), fourierWave_add]; /-> ⊢ (fun k => ↑(gaussian a k) * ∫ (x : Space), fourierWave x k * fourierWave x (vector e q) * ↑(damping e m x)) = fun k => ↑(gaussian a k) * ∫ (x : Space), fourierWave k x * (fourierWave (vector e q) (id x) * ↑(damping e m x)) -/ simp [fourierWave_comm, mul_assoc]
    --> ⊢ … = ∫ (x : Space), ↑(gaussian (4 * a)⁻¹ x) * (fourierWave (vector e q) (id x) * ↑(damping e m x))
    · rw [dual]; /-> ⊢ … = ∫ (x : Space), ↑(gaussian (t ^ 2) x) * … -/ simp [hat, mul_left_comm]
  rw [integral_re (hi _), swap, RCLike.re_to_complex, Complex.re_ofReal_mul, re_hat_ofReal]
  --> ⊢ boxSlice e m t q = 2 / √π / gaussianMass a * (gaussianMass a * ∫ (r : Space), gaussian (t ^ 2) r * damping e m r * cos (inner ℝ (vector e q) r))
  · simp only [boxSlice, mul_assoc, integral_const_mul]; /-> ⊢ 2 / √π * ∫ (a : Space), gaussian (t ^ 2) a * (damping e m a * cos (inner ℝ (vector e q) a)) = 2 / √π / gaussianMass a * (gaussianMass a * ∫ (r : Space), gaussian (t ^ 2) r * (damping e m r * cos (inner ℝ (vector e q) r))) -/ field
  --> ⊢ Integrable (fun r => gaussian (t ^ 2) r * damping e m r) volume
  exact (isTilingWeight_box m he).integrable_mul_autocorrelation
    (Continuous.locallyIntegrable (by fun_prop))

/-- Each Gaussian has a positive transform, with a bounded sum. -/
theorem boxSlice_mass (ht : 0 < t) :
    (∀ k, 0 ≤ boxSlice e m t k) ∧ perVolume (invVolume e m) (boxSlice e m t) ≤ 2 / √π := by
  obtain ⟨a, ha, dual⟩ : ∃ a > 0, (4 * a)⁻¹ = t ^ 2 := ⟨(4 * t ^ 2)⁻¹, by positivity, by field⟩
  obtain ⟨_, _⟩ := And.intro (gaussianMass_pos ha) (invVolume_pos (m := m) he)
  --> left✝ : 0 < gaussianMass a;  right✝ : 0 < invVolume e m
  choose hi mean using boxSlice_eq (m := m) he ha dual
  --> hi : ∀ (q : Momentum m), Integrable (fun k => ↑(gaussian a k) * hat (fun x => ↑(damping e m x)) (k + vector e q)) volume
  --> mean : ∀ (q : Momentum m), boxSlice e m t q = 2 / √π / gaussianMass a * ∫ (k : Space), RCLike.re ((fun k => ↑(gaussian a k) * hat (fun x => ↑(damping e m x)) (k + vector e q)) k)
  simp only [perVolume, mean, ← mul_sum]
  --> ⊢ (∀ (k : Momentum m), 0 ≤ 2 / √π / gaussianMass a * ∫ (k_1 : Space), RCLike.re (↑(gaussian a k_1) * hat (fun x => ↑(damping e m x)) (k_1 + vector e k))) ∧ invVolume e m * (2 / √π / gaussianMass a * ∑ i, ∫ (k : Space), RCLike.re (↑(gaussian a k) * hat (fun x => ↑(damping e m x)) (k + vector e i))) ≤ 2 / √π
  refine ⟨fun _ => by
    --> x✝ : Momentum m
    --> ⊢ 0 ≤ 2 / √π / gaussianMass a * ∫ (k : Space), RCLike.re (↑(gaussian a k) * hat (fun x => ↑(damping e m x)) (k + vector e x✝))
    simp only [RCLike.re_to_complex, Complex.re_ofReal_mul, re_hat_damping he, gaussian]
    --> ⊢ 0 ≤ 2 / √π / gaussianMass a * ∫ (k : Space), rexp (-a * ‖k‖ ^ 2) * (invVolume e m * ‖hat (fun x => ↑(tilingWeight e (m + 2) x)) (k + vector e x✝)‖ ^ 2)
    positivity, ?_⟩
  --> ⊢ invVolume e m * (2 / √π / gaussianMass a * ∑ i, ∫ (k : Space), RCLike.re (↑(gaussian a k) * hat (fun x => ↑(damping e m x)) (k + vector e i))) ≤ 2 / √π
  grw [← integral_finsetSum _ fun _ _ => (hi _).re, mul_left_comm, ← integral_const_mul,
    integral_mono ((integrable_finsetSum _ fun _ _ => (hi _).re).const_mul _)
      (integrable_gaussian ha) fun k => ?_,
    integral_gaussian_eq_mass ha, div_mul_cancel₀ _ (by positivity)]
  --> k : Space  ⊢ invVolume e m * ∑ i, … ≤ gaussian a k
  simpa [perVolume, ← mul_sum, mul_left_comm] using
    mul_le_of_le_one_right (gaussian_pos a k).le (perVolume_hat_damping (m := m) he k)

/-- The transform of a damped Gaussian is bounded, and tends to that of the plain one. -/
theorem boxSlice_limit (ht : 0 < t) :
    (∀ m k, boxSlice e m t k ≤ 2 * π / t ^ 3) ∧
    ∀ x, TendsAt e (boxSlice e · t) (coulombSlice t) x := by
  have hi := integrable_gaussian (pow_pos ht 2)
  --> hi : Integrable (gaussian (t ^ 2)) volume
  have mass : 2 / √π * gaussianMass (t ^ 2) = 2 * π / t ^ 3 := by
    rw [gaussianMass, sqrt_div pi_pos.le, sqrt_sq ht.le]; field_simp; /-> ⊢ √π ^ 2 = π -/ exact sq_sqrt pi_pos.le
  have le (m) (k : Momentum m) :
      ∀ᵐ r, ‖2 / √π * gaussian (t ^ 2) r * (damping e m r * cos (inner ℝ (vector e k) r))‖ ≤
        2 / √π * gaussian (t ^ 2) r := .of_forall fun r => by
    --> m : ℕ;  k : Momentum m;  r : Space
    --> ⊢ ‖2 / √π * gaussian (t ^ 2) r * (damping e m r * cos (inner ℝ (vector e k) r))‖ ≤ 2 / √π * gaussian (t ^ 2) r
    obtain ⟨hw, _⟩ := And.intro (isTilingWeight_box m he) (gaussian_pos (t ^ 2) r)
    --> hw : IsTilingWeight e (m + 2) (tilingWeight e (m + 2));  right✝ : 0 < gaussian (t ^ 2) r
    grw [norm_mul, norm_of_nonneg (by positivity), norm_eq_abs, abs_mul, abs_cos_le_one, damping,
      abs_of_nonneg (hw.autocorrelation_nonneg r), hw.autocorrelation_le_one, mul_one, mul_one]
  refine ⟨fun m k => ?_, fun x g hg => ?_⟩
  --> m : ℕ;  k : Momentum m  ⊢ boxSlice e m t k ≤ 2 * π / t ^ 3
  · rw [← mass, ← integral_gaussian_eq_mass (pow_pos ht 2), ← integral_const_mul]
    --> ⊢ boxSlice e m t k ≤ ∫ (a : Space), 2 / √π * gaussian (t ^ 2) a
    exact (le_abs_self _).trans (norm_integral_le_of_norm_le (hi.const_mul _) (le m k))
  --> x : Space;  g : (m : ℕ) → Momentum m;  hg : Nears e g x
  --> ⊢ Tendsto (fun m => (fun x => boxSlice e x t) m (g m)) atTop (𝓝 (coulombSlice t x))
  refine (tendsto_integral_of_dominated_convergence _ (fun m => ?_) (hi.const_mul _)
    (fun m => le m (g m)) (.of_forall fun r =>
      (((tendsto_autocorrelation_tilingWeight he r).comp (tendsto_add_atTop_nat 2)).mul
        ((continuous_cos.tendsto _).comp (Tendsto.inner hg tendsto_const_nhds))).const_mul
        _)).trans_eq ?_
  --> m : ℕ
  --> ⊢ AEStronglyMeasurable (fun a => 2 / √π * gaussian (t ^ 2) a * (damping e m a * cos (inner ℝ (vector e (g m)) a))) volume
  · have := (integrable_damping (m := m) he).1; unfold gaussian; /-> this : AEStronglyMeasurable (damping e m) volume  ⊢ AEStronglyMeasurable (fun a => 2 / √π * rexp (-t ^ 2 * ‖a‖ ^ 2) * …) volume -/ fun_prop
  --> ⊢ 𝓝 (∫ (a : Space), 2 / √π * gaussian (t ^ 2) a * (1 * cos (inner ℝ x a))) = 𝓝 (coulombSlice t x)
  simp only [one_mul, mul_assoc, integral_const_mul, ← re_hat_ofReal hi,
    hat_gaussian (pow_pos ht 2), Complex.re_ofReal_mul, Complex.ofReal_re, coulombSlice,
    abs_of_pos ht, ← mass]

/-- The Gaussians add up to the potential. -/
theorem integral_boxSlice (k : Momentum m) :
    IntegrableOn (boxSlice e m · k) (.Ioi 0) ∧
    ∫ t in Set.Ioi 0, boxSlice e m t k = boxPotential e m k := by
  have hi := integrable_damped (m := m) he (f := (cos <| inner ℝ (vector e k) ·)) (by fun_prop)
  --> hi : Integrable (fun r => cos (inner ℝ (vector e k) r) / ‖r‖ * damping e m r) volume
  simp only [boxPotential, div_eq_inv_mul, mul_assoc, mul_comm (cos _)] at hi ⊢
  --> hi : Integrable (fun r => ‖r‖⁻¹ * (damping e m r * cos (inner ℝ (vector e k) r))) volume
  --> ⊢ … ∧ ∫ (x : ℝ) in Set.Ioi 0, boxSlice e m x k = ∫ (r : Space), ‖r‖⁻¹ * (damping e m r * cos (inner ℝ (vector e k) r))
  refine integral_of_mixture (Continuous.measurable (by fun_prop))
    (fun _ _ => by unfold gaussian; /-> x✝¹ : ℝ;  x✝ : Space  ⊢ 0 ≤ 2 / √π * rexp (-x✝¹ ^ 2 * ‖x✝‖ ^ 2) -/ positivity)
    (fun r hr => ⟨?_, by positivity⟩) ((integrable_damping he).1.fun_mul (by fun_prop)) hi
  --> r : Space;  hr : r ≠ 0  ⊢ ∫ (t : ℝ) in Set.Ioi 0, 2 / √π * gaussian (t ^ 2) r = ‖r‖⁻¹
  simp only [gaussian, mul_comm _ (‖r‖ ^ 2)]
  --> ⊢ ∫ (t : ℝ) in Set.Ioi 0, 2 / √π * rexp (‖r‖ ^ 2 * -t ^ 2) = ‖r‖⁻¹
  simp only [← neg_mul, mul_neg, integral_const_mul, integral_gaussian_Ioi, sqrt_div pi_pos.le,
    sqrt_sq (norm_nonneg r)]
  --> ⊢ 2 / √π * (√π / ‖r‖ / 2) = ‖r‖⁻¹
  field

theorem boxPotential_nonneg (k : Momentum m) : 0 ≤ boxPotential e m k :=
  (setIntegral_nonneg measurableSet_Ioi fun _ ht => (boxSlice_mass he ht).1 k).trans
    (integral_boxSlice he k).2.le

/-- **The potential of the box tends to Coulomb's.** -/
theorem tendsWeakly_boxPotential : TendsWeakly e (boxPotential e) coulombHat := fun F f h => by
  --> ⊢ Integrable (fun x => coulombHat x * f x) volume ∧ Tendsto (fun m => perVolume (invVolume e m) fun k => boxPotential e m k * F m k) atTop (𝓝 (overMomenta fun x => coulombHat x * f x))
  have hi := (h.sum he).1 _ locallyIntegrable_coulombHat
  --> hi : Integrable (fun x => coulombHat x * f x) volume
  obtain ⟨C, pos, sup⟩ := h.exists_le
  --> C : ℝ;  pos : C ≥ 0;  sup : ∀ᶠ (m : ℕ) in atTop, ∀ (k : Momentum m), |F m k| ≤ C
  obtain ⟨D, total⟩ := ((h.map h fun a _ => |a|).sum he).2.bddAbove_range
  --> D : ℝ;  total : D ∈ upperBounds (Set.range fun m => perVolume (invVolume e m) fun k => |F m k|)
  have each (m k) (_ : k ∈ univ) := (integral_boxSlice he k).1.mul_const (F m k)
  -- Write both potentials as integrals of Gaussians, and use dominated convergence in their
  -- parameter `t`.
  --> each : ∀ (m : ℕ), ∀ k ∈ univ, Integrable (fun x => boxSlice e m x k * F m k) (volume.restrict (Set.Ioi 0))
  rw [overMomenta, ← (integral_of_mixture (by unfold coulombSlice gaussian; /-> ⊢ Measurable (Function.uncurry fun t q => 2 * π / |t| ^ 3 * rexp (-(4 * t ^ 2)⁻¹ * ‖q‖ ^ 2)) -/ fun_prop)
    (fun _ _ => by unfold coulombSlice gaussian; positivity) integral_coulombSlice
    (by simpa using ((h.sum he).1 _ (locallyIntegrable_const 1)).1) hi).2, ← integral_const_mul]
  --> ⊢ … ∧ Tendsto … atTop (𝓝 (∫ (a : ℝ) in Set.Ioi 0, ((2 * π) ^ 3)⁻¹ * ∫ (x : Space), coulombSlice a x * f x))
  refine ⟨hi, (tendsto_integral_filter_of_dominated_convergence _
    (.of_forall fun m => ((integrable_finsetSum _ (each m)).const_mul (invVolume e m)).1)
    (sup.mono fun m sup => ae_restrict_of_forall_mem measurableSet_Ioi fun t (ht : 0 < t) => ?_)
    (integrable_inv_one_add_sq.const_mul (2 * (2 / √π * C) + 2 * π * D)).integrableOn
    (ae_restrict_of_forall_mem measurableSet_Ioi fun t ht =>
      ((Tends.of_forall he (boxSlice_limit he ht).2).weakly he h).2)).congr fun m => by
        --> m : ℕ  ⊢ ∫ (a : ℝ) in Set.Ioi 0, invVolume e m * ∑ i, boxSlice e m a i * F m i = …
        simp only [integral_const_mul, integral_finsetSum _ (each m), integral_mul_const,
          integral_boxSlice he, perVolume]⟩
  -- Wide Gaussians have a bounded sum, and narrow ones a small maximum.
  --> m : ℕ;  sup : ∀ (k : Momentum m), |F m k| ≤ C;  t : ℝ;  ht : 0 < t
  --> ⊢ ‖invVolume e m * ∑ i, boxSlice e m t i * F m i‖ ≤ (2 * (2 / √π * C) + 2 * π * D) * (1 + t ^ 2)⁻¹
  obtain ⟨τ, nonneg, mass⟩ :=
    And.intro (invVolume_pos (m := m) he).le (boxSlice_mass (m := m) he ht)
  --> τ : 0 ≤ invVolume e m;  nonneg : ∀ (k : Momentum m), 0 ≤ boxSlice e m t k
  --> mass : perVolume (invVolume e m) (boxSlice e m t) ≤ 2 / √π
  have key {x : ℝ} (h : 0 ≤ x) (wide : x ≤ 2 / √π * C) (narrow : x ≤ 2 * π / t ^ 3 * D) :
      x ≤ (2 * (2 / √π * C) + 2 * π * D) * (1 + t ^ 2)⁻¹ := by
    rw [div_mul_eq_mul_div, le_div_iff₀ (by positivity)] at narrow
    --> narrow : x * t ^ 3 ≤ 2 * π * D
    rw [le_mul_inv_iff₀ (by positivity)]
    --> ⊢ x * (1 + t ^ 2) ≤ 2 * (2 / √π * C) + 2 * π * D
    linear_combination 2 * wide + narrow + x * ((t + 1) * sq_nonneg (t - 1) + ht.le)
  refine key (norm_nonneg _) ?_ ?_ <;> grw [norm_mul, norm_of_nonneg τ, norm_sum_le]
  --> ⊢ invVolume e m * ∑ i, ‖boxSlice e m t i * F m i‖ ≤ 2 / √π * C
  · grw [norm_mul_le_of_le (norm_of_nonneg (nonneg _)).le (sup _), ← sum_mul, ← mass, perVolume,
      mul_assoc]
  --> ⊢ invVolume e m * ∑ i, ‖boxSlice e m t i * F m i‖ ≤ 2 * π / t ^ 3 * D
  · grw [norm_mul_le, (norm_of_nonneg (nonneg _)).le, (boxSlice_limit he ht).1, ← mul_sum,
      ← total ⟨m, rfl⟩, mul_left_comm]
    --> ⊢ 2 * π / t ^ 3 * (invVolume e m * ∑ i, ‖F m i‖) ≤ 2 * π / t ^ 3 * (fun m => perVolume (invVolume e m) fun k => |F m k|) m
    rfl

/-- If we cap the potential of the box by Coulomb's and by a constant, then it even converges at
almost every point. That needs only the bound from below of Fatou's lemma. -/
theorem tends_capped (c : ℝ) :
    Tends e (fun m k => min (boxPotential e m k) (min (coulombHat (vector e k)) c))
      fun x => min (coulombHat x) (min (coulombHat x) c) := by
  refine ⟨fun _ =>
      ⟨|c|, .of_forall fun m k _ => by grind [boxPotential_nonneg he k, coulombHat_nonneg]⟩,
    (volume.ae_ne 0).mono fun x hx g hg => ?_⟩
  --> x : Space;  hx : x ≠ 0;  g : (m : ℕ) → Momentum m;  hg : Nears e g x
  --> ⊢ Tendsto (fun m => … m (g m)) atTop (𝓝 ((fun x => …) x))
  obtain ⟨eq, ne⟩ := integral_coulombSlice x hx
  --> eq : ∫ (t : ℝ) in Set.Ioi 0, coulombSlice t x = coulombHat x;  ne : coulombHat x ≠ 0
  have fatou :=
    tendsto_min_integral (fun m => (integral_boxSlice he (g m)).1) (.of_integral_ne_zero (eq ▸ ne))
      (fun m => ae_restrict_of_forall_mem measurableSet_Ioi fun t ht => (boxSlice_mass he ht).1 _)
      (ae_restrict_of_forall_mem measurableSet_Ioi fun t ht => (boxSlice_limit he ht).2 x g hg)
  --> fatou : Tendsto (fun m => min (∫ (x : ℝ) in Set.Ioi 0, boxSlice e m x (g m)) (∫ (x_1 : ℝ) in Set.Ioi 0, coulombSlice x_1 x)) atTop (𝓝 (∫ (x_1 : ℝ) in Set.Ioi 0, coulombSlice x_1 x))
  simp only [eq, integral_boxSlice he] at fatou
  --> fatou : Tendsto (fun m => min (boxPotential e m (g m)) (coulombHat x)) atTop (𝓝 (coulombHat x))
  have plain : Tendsto (fun m => min (coulombHat (vector e (g m))) c) atTop
      (𝓝 (min (coulombHat x) c)) :=
    (tendsto_const_nhds.div ((Tendsto.norm hg).pow 2) (by positivity)).min tendsto_const_nhds
  exact (fatou.min plain).squeeze
    (by simpa using plain) (fun _ => min_le_min_right _ (min_le_left ..)) fun _ => min_le_right ..

end Jellium.Boxes

end

end Jellium.Upper.Boxes.Potential

section Jellium.Upper.Boxes.Seas

/-!
# The Fermi seas of growing boxes

Their occupations tend to those of a ball, and their energies to that of Hartree and Fock.

A sea `K m` is a set of points of the reciprocal lattice, for one spin. It has to hold a given
number of electrons, so it need not be exactly a ball (`FillsBall`).
-/

open MeasureTheory Filter Finset Real Jellium.Math
open scoped Topology Shortcuts

noncomputable section

namespace Jellium.Boxes

/-- The indicator function of a ball. -/
def ballIndicator (R : ℝ) (x : Space) : ℝ := if ‖x‖ < R then 1 else 0

variable {e : Fin 3 → Space} {m : ℕ} {R : ℝ} {K : ℕ → Finset (Fin 3 → ℤ)}

theorem measurable_ballIndicator (R : ℝ) : Measurable (ballIndicator R) :=
  .ite (measurableSet_lt measurable_norm measurable_const) measurable_const measurable_const

theorem ae_norm_ne (R : ℝ) : ∀ᵐ x : Space, ‖x‖ ≠ R :=
  (measure_eq_zero_iff_ae_notMem.1 (volume.addHaar_sphere (0 : Space) R)).mono (by simp)

/-- Indicator functions converge, if their sets fill a ball. -/
theorem tends_ballIndicator {P : ∀ m, Momentum m → Prop} [∀ m k, Decidable (P m k)]
    (inner : ∀ r < R, ∀ᶠ m in atTop, ∀ k, ‖vector e k‖ ≤ r → P m k)
    (outer : ∀ r > R, ∀ᶠ m in atTop, ∀ k, P m k → ‖vector e k‖ ≤ r) :
    TendsCompact e (fun m k => if P m k then 1 else 0) (ballIndicator R) := by
  refine ⟨⟨fun _ => ⟨1, .of_forall (by grind)⟩,
      (ae_norm_ne R).mono fun x ne g hg => tendsto_const_nhds.congr' ?_⟩,
    R + 1, by simpa using outer _ (lt_add_one R)⟩
  --> x : Space;  ne : ‖x‖ ≠ R;  g : (m : ℕ) → Momentum m;  hg : Nears e g x
  --> ⊢ (fun x_1 => ballIndicator R x) =ᶠ[atTop] fun m => (fun m k => if P m k then 1 else 0) m (g m)
  obtain lt | lt := ne.lt_or_gt <;> obtain ⟨r, a, b⟩ := exists_between lt
  --> lt : ‖x‖ < R;  r : ℝ;  a : ‖x‖ < r;  b : r < R
  · filter_upwards [inner r b, (Tendsto.norm hg).eventually_le_const a] with m h le
    --> m : ℕ;  h : ∀ (k : Momentum m), ‖vector e k‖ ≤ r → P m k;  le : ‖vector e (g m)‖ ≤ r
    --> ⊢ ballIndicator R x = if P m (g m) then 1 else 0
    simp [ballIndicator, lt, h _ le]
  --> lt : R < ‖x‖;  r : ℝ;  a : R < r;  b : r < ‖x‖
  · filter_upwards [outer r a, (Tendsto.norm hg).eventually_const_lt b] with m h gt
    --> m : ℕ;  h : ∀ (k : Momentum m), P m k → ‖vector e k‖ ≤ r;  gt : r < ‖vector e (g m)‖
    --> ⊢ ballIndicator R x = if P m (g m) then 1 else 0
    simp [ballIndicator, lt.not_gt, mt (h _) gt.not_ge]

theorem tends_ball (R : ℝ) :
    TendsCompact e (fun _ k => ballIndicator R (vector e k)) (ballIndicator R) :=
  tends_ballIndicator (fun _ h => .of_forall fun _ _ => h.trans_le')
    fun _ h => .of_forall fun _ _ lt => (lt.trans h).le

theorem tends_kinetic : Tends e (fun _ k => ‖vector e k‖ ^ 2 / 2) (‖·‖ ^ 2 / 2) :=
  tends_sample (f := (‖·‖ ^ 2 / 2)) (.of_forall (by fun_prop)) fun R =>
    ⟨R ^ 2 / 2, fun x hx => by grw [abs_of_nonneg (by positivity), hx]⟩

/-- The occupations of a sequence of seas. -/
def occupied (K : ℕ → Finset (Fin 3 → ℤ)) (k : Momentum m) : ℝ := if unwrap k ∈ K m then 1 else 0

theorem tends_occupied (hK : FillsBall (fun m => torusMomentum e (m + 2)) K R) :
    TendsCompact e (fun _ => occupied K) (ballIndicator R) :=
  tends_ballIndicator (fun r h => (hK.1 r h).mono fun _ h _ => h _)
    fun r h => (hK.2 r h).mono fun _ h _ => h _

variable (he : 0 < cellVolume e)
include he

/-- In the end, the momenta that we keep include the whole sea. -/
theorem sum_occupied_smul (hK : FillsBall (fun m => torusMomentum e (m + 2)) K R) (M)
    [AddCommGroup M] [Module ℝ M] :
    ∀ᶠ m in atTop, ∀ f : _ → M, ∑ k : Momentum m, occupied K k • f (unwrap k) = ∑ j ∈ K m, f j := by
  filter_upwards [hK.2 _ (lt_add_one R), eventually_unwrap he (R + 1)] with m small same f
  --> m : ℕ;  small : ∀ j ∈ K m, ‖(torusMomentum e (m + 2)) j‖ ≤ R + 1
  --> same : ∀ (j : Fin 3 → ℤ), ‖(torusMomentum e (m + 2)) j‖ ≤ R + 1 → unwrap ((wrapped m) j) = j
  --> f : (Fin 3 → ℤ) → M
  simp only [occupied, ite_smul, one_smul, zero_smul, ← sum_filter]
  --> ⊢ ∑ a with unwrap a ∈ K m, f (unwrap a) = ∑ j ∈ K m, f j
  exact sum_nbij' unwrap (wrapped m) (by simp) (by simp +contextual [same, small]) (by simp)
    (fun j h => same j (small j h)) (by simp)

/-- A diagonal matrix element of the potential, as an integral over space. This shows that it is
nonnegative. -/
theorem element_boxPotential (R : ℝ) :
    ∀ᶠ m in atTop, ∀ f : Momentum m → ℝ, (∀ k, f k ≠ 0 → ‖vector e k‖ ≤ R) →
      element (invVolume e m) f f (boxPotential e m) =
        ∫ r, ‖invVolume e m • ∑ k, f k • torusWave e (m + 2) (unwrap k) r‖ ^ 2 / ‖r‖ *
          damping e m r := by
  filter_upwards [eventually_unwrap_sub he R R] with m sub f small
  --> m : ℕ
  --> sub : ∀ (k l : Momentum m), ‖vector e k‖ ≤ R → ‖vector e l‖ ≤ R → unwrap (k - l) = unwrap k - unwrap l ∧ ‖vector e (k - l)‖ ≤ R + R
  --> f : Momentum m → ℝ;  small : ∀ (k : Momentum m), f k ≠ 0 → ‖vector e k‖ ≤ R
  rw [element_eq, ← Fintype.sum_prod_type', ← integral_waves he, ← integral_const_mul]
  --> ⊢ ∫ (a : Space), invVolume e m ^ 2 * ((∑ i, f i.1 * f i.2 * cos (inner ℝ (vector e (i.1 - i.2)) a)) / ‖a‖ * damping e m a) = …
  refine integral_congr_ae (.of_forall fun r => ?_)
  --> r : Space  ⊢ (fun a => …) r = (fun r => …) r
  simp only [norm_smul, mul_pow, norm_eq_abs, sq_abs, ← mul_assoc, ← mul_div_assoc]
  --> ⊢ (invVolume e m ^ 2 * ∑ i, f i.1 * f i.2 * cos (inner ℝ (vector e (i.1 - i.2)) r)) / ‖r‖ * damping e m r = invVolume e m ^ 2 * ‖…‖ ^ 2 / ‖r‖ * damping e m r
  rw [← real_inner_self_eq_norm_sq, Fintype.sum_prod_type]
  --> ⊢ (invVolume e m ^ 2 * ∑ x, ∑ y, f (x, y).1 * f (x, y).2 * cos (inner ℝ (vector e ((x, y).1 - (x, y).2)) r)) / ‖r‖ * damping e m r = invVolume e m ^ 2 * inner ℝ (∑ k, …) (∑ k, f k • torusWave e (m + 2) (unwrap k) r) / ‖r‖ * damping e m r
  simp only [inner_sum, sum_inner]
  --> ⊢ (invVolume e m ^ 2 * ∑ x, ∑ x_1, f x * f x_1 * cos (inner ℝ (vector e (x - x_1)) r)) / ‖r‖ * damping e m r = (invVolume e m ^ 2 * ∑ x, ∑ i, inner ℝ (f i • torusWave e (m + 2) (unwrap i) r) (f x • torusWave e (m + 2) (unwrap x) r)) / ‖r‖ * damping e m r
  congr! 5 with k _ l
  --> k : Momentum m;  a✝¹ : k ∈ univ;  l : Momentum m;  a✝ : l ∈ univ
  --> ⊢ f k * f l * cos (inner ℝ (vector e (k - l)) r) = inner ℝ (f l • torusWave e (m + 2) (unwrap l) r) (f k • torusWave e (m + 2) (unwrap k) r)
  by_cases a : f k = 0; /-> a : f k = 0 -/ · simp [a]
  --> a : ¬f k = 0
  by_cases b : f l = 0; /-> b : f l = 0 -/ · simp [b]
  --> b : ¬f l = 0
  simp [vector, (sub k l (small k a) (small l b)).1, torusWave, inner_sub_left, cos_sub]
  ring

theorem damped_nonneg (a : ℝ) (r : Space) : 0 ≤ a ^ 2 / ‖r‖ * damping e m r :=
  mul_nonneg (by positivity) ((isTilingWeight_box m he).autocorrelation_nonneg r)

/-- In the limit, a sea of one spin has at most the energy per volume of Hartree and Fock. -/
theorem exists_tendsto_sea (hR : 0 ≤ R) (hK : FillsBall (fun m => torusMomentum e (m + 2)) K R) :
    ∃ u : ℕ → ℝ, Tendsto u atTop (𝓝 (R ^ 5 / (20 * π ^ 2) - R ^ 4 / (8 * π ^ 3))) ∧
      ∀ᶠ m in atTop, invVolume e m * ∑ k : Momentum m, ‖vector e k‖ ^ 2 / 2 * occupied K k -
        element (invVolume e m) (occupied K) (occupied K) (boxPotential e m) / 2 ≤ u m := by
  have grows := tendsto_add_atTop_nat 2
  -- The exchange energy is negative, so Fatou's lemma bounds it in the direction that we need.
  --> grows : Tendsto (fun a => a + 2) atTop atTop
  have exchange := tendsto_min_integral
    (fun m => integrable_damped (m := m) he (f := (‖seaDensityMatrix e (m + 2) (K m) ·‖ ^ 2))
      (by unfold seaDensityMatrix; /-> m : ℕ  ⊢ Continuous fun x => ‖(↑(m + 2) ^ 3 * cellVolume e)⁻¹ • ∑ j ∈ K m, torusWave e (m + 2) j x‖ ^ 2 -/ fun_prop))
    (integrable_freeDensityMatrix_sq_div hR) (fun _ => .of_forall fun _ => damped_nonneg he ..)
    (.of_forall fun r => ((((hK.tendsto_seaDensityMatrix he grows r).norm.pow 2).div_const _).mul
      ((tendsto_autocorrelation_tilingWeight he r).comp grows)).trans_eq (by rw [mul_one]))
  --> exchange : Tendsto (fun m => min (∫ (x : Space), ‖seaDensityMatrix e (m + 2) (K m) x‖ ^ 2 / ‖x‖ * damping e m x) (∫ (x : Space), ‖freeDensityMatrix R x‖ ^ 2 / ‖x‖)) atTop (𝓝 (∫ (x : Space), ‖freeDensityMatrix R x‖ ^ 2 / ‖x‖))
  refine ⟨_, ((hK.tendsto_sum_torusMomentum he grows (F := (‖·‖ ^ 2 / 2)) (by fun_prop)).sub
    (exchange.div_const 2)).trans_eq ?_, ?_⟩
  --> ⊢ 𝓝 ((((2 * π) ^ 3)⁻¹ • ∫ (k : Space) in Metric.ball 0 R, ‖k‖ ^ 2 / 2) - (∫ (x : Space), ‖freeDensityMatrix R x‖ ^ 2 / ‖x‖) / 2) = 𝓝 …
  · rw [integral_ball_kinetic hR, integral_freeDensityMatrix_sq_div hR]; /-> ⊢ 𝓝 (R ^ 5 / (20 * π ^ 2) - R ^ 4 / (4 * π ^ 3) / 2) = 𝓝 (R ^ 5 / (20 * π ^ 2) - R ^ 4 / (8 * π ^ 3)) -/ ring_nf
  --> ⊢ ∀ᶠ (m : ℕ) in atTop, … ≤ (↑(m + 2) ^ 3 * cellVolume e)⁻¹ • ∑ j ∈ K m, ‖(torusMomentum e (m + 2)) j‖ ^ 2 / 2 - min (∫ (x : Space), ‖seaDensityMatrix e (m + 2) (K m) x‖ ^ 2 / ‖x‖ * damping e m x) (∫ (x : Space), ‖freeDensityMatrix R x‖ ^ 2 / ‖x‖) / 2
  obtain ⟨R', small⟩ := (tends_occupied hK).2
  --> R' : ℝ;  small : ∀ᶠ (m : ℕ) in atTop, ∀ (k : Momentum m), occupied K k ≠ 0 → ‖vector e k‖ ≤ R'
  filter_upwards [small, element_boxPotential he R', sum_occupied_smul he hK ℝ,
      sum_occupied_smul he hK ℂ]
    with m small element real complex
  --> m : ℕ;  small : ∀ (k : Momentum m), occupied K k ≠ 0 → ‖vector e k‖ ≤ R'
  --> element : ∀ (f : Momentum m → ℝ), (∀ (k : Momentum m), f k ≠ 0 → ‖vector e k‖ ≤ R') → Boxes.element (invVolume e m) f f (boxPotential e m) = ∫ (r : Space), ‖invVolume e m • ∑ k, f k • torusWave e (m + 2) (unwrap k) r‖ ^ 2 / ‖r‖ * damping e m r
  --> real : ∀ (f : (Fin 3 → ℤ) → ℝ), ∑ k, occupied K k • f (unwrap k) = ∑ j ∈ K m, f j
  --> complex : ∀ (f : (Fin 3 → ℤ) → ℂ), ∑ k, occupied K k • f (unwrap k) = ∑ j ∈ K m, f j
  --> ⊢ … - Boxes.element (invVolume e m) (occupied K) (occupied K) (boxPotential e m) / 2 ≤ …
  grw [min_le_left, element _ small, ← real]
  --> ⊢ … - (∫ (r : Space), ‖invVolume e m • ∑ k, occupied K k • torusWave e (m + 2) (unwrap k) r‖ ^ 2 / ‖r‖ * damping e m r) / 2 ≤ (↑(m + 2) ^ 3 * cellVolume e)⁻¹ • ∑ k, occupied K k • (‖(torusMomentum e (m + 2)) (unwrap k)‖ ^ 2 / 2) - … / 2
  simp only [seaDensityMatrix, ← complex, mul_comm _ (occupied ..)]
  --> ⊢ invVolume e m * ∑ x, occupied K x * (‖vector e x‖ ^ 2 / 2) - … ≤ … - (∫ (x : Space), ‖(↑(m + 2) ^ 3 * cellVolume e)⁻¹ • ∑ k, occupied K k • torusWave e (m + 2) (unwrap k) x‖ ^ 2 / ‖x‖ * damping e m x) / 2
  rfl

end Jellium.Boxes

end

end Jellium.Upper.Boxes.Seas

section Jellium.Upper.Boxes.Enclosure

/-!
# Functions between radial steps

We bound a nonnegative function from both sides on each spherical layer. Such bounds pass to sums,
products and integrals. They pass to convolutions too, since by Archimedes' theorem the squared
distance from a point is uniformly distributed over a sphere.

This is interval arithmetic for functions. The first argument of a bound `F` is its side, `0` for
below and `1` for above, as in `Layers.py`. The function itself need not be radial. A singular
factor, such as the Coulomb potential, is treated as a weight (`HasMasses`).

The main statements are `HasMasses.total` and `HasMasses.convolve`.
-/

open MeasureTheory Finset Real Numerics Jellium.Math
open scoped Shortcuts

noncomputable section

namespace Jellium.Boxes

/-- The number of the layer in which a momentum lies. -/
def layer (x : Space) : ℕ := ⌊‖x‖ / up_step⌋₊

@[simp] theorem layer_neg (x : Space) : layer (-x) = layer x := by simp [layer]

@[fun_prop] theorem measurable_layer : Measurable layer := by unfold layer; /-> ⊢ Measurable fun x => ⌊‖x‖ / up_step⌋₊ -/ fun_prop

/-- On layer `i`, the function lies between `F 0 i ≥ 0` and `F 1 i`. -/
structure Encloses (f : Space → ℝ) (F : ℕ → ℕ → ℝ) : Prop where
  measurable : Measurable f
  mem x : 0 ≤ F 0 (layer x) ∧ F 0 (layer x) ≤ f x ∧ f x ≤ F 1 (layer x)

/-- The function is enclosed by `F`, and vanishes from layer `n` on. -/
structure EnclosesUpTo (n : ℕ) (f : Space → ℝ) (F : ℕ → ℕ → ℝ) : Prop extends Encloses f F where
  zero x : n ≤ layer x → f x = 0

variable {f g ω : Space → ℝ} {F G : ℕ → ℕ → ℝ} {μ : ℕ → ℝ} {c : ℝ} {n N : ℕ}

namespace Encloses

theorem steps {φ : ℕ → ℝ} (h : ∀ i, 0 ≤ φ i) : Encloses (φ <| layer ·) fun _ => φ :=
  ⟨by fun_prop, by simp [h]⟩

theorem const (hc : 0 ≤ c) : Encloses (fun _ => c) fun _ _ => c := steps fun _ => hc

theorem one : Encloses (fun _ => 1) fun _ _ => 1 := ⟨measurable_const, by simp⟩

variable (h : Encloses f F)
include h

theorem nonneg (x : Space) : 0 ≤ f x := (h.2 x).1.trans (h.2 x).2.1

theorem add (h' : Encloses g G) : Encloses (fun x => f x + g x) fun s i => F s i + G s i :=
  ⟨h.1.add h'.1, fun x => by grind [h.2 x, h'.2 x]⟩

theorem mul (h' : Encloses g G) : Encloses (fun x => f x * g x) fun s i => F s i * G s i :=
  ⟨h.1.mul h'.1, fun x =>
    have ⟨⟨a, b, c⟩, a', b', c'⟩ := And.intro (h.2 x) (h'.2 x)
    ⟨mul_nonneg a a', mul_le_mul b b' a' (h.nonneg x),
      mul_le_mul c c' (h'.nonneg x) ((h.nonneg x).trans c)⟩⟩

theorem pow (n : ℕ) : Encloses (f · ^ n) (F · · ^ n) := by
  induction n with
  --> ⊢ Encloses (fun x => f x ^ 0) fun x1 x2 => F x1 x2 ^ 0
  | zero => simpa using one
  --> ih : Encloses (fun x => f x ^ n) fun x1 x2 => F x1 x2 ^ n
  --> ⊢ Encloses (fun x => f x ^ (n + 1)) fun x1 x2 => F x1 x2 ^ (n + 1)
  | succ n ih => simpa only [pow_succ] using ih.mul h

theorem sq : Encloses (f · ^ 2) (F · · ^ 2) := h.pow 2

theorem const_mul (hc : 0 ≤ c) : Encloses (c * f ·) (c * F · ·) :=
  mul (F := fun _ _ => c) ⟨measurable_const, by simp [hc]⟩ h

theorem div_const (hc : 0 ≤ c) : Encloses (f · / c) (F · · / c) := by
  simpa only [inv_mul_eq_div] using h.const_mul (inv_nonneg.2 hc)

/-- The positive part of a difference. It needs the opposite side of the second function. -/
theorem excess (h' : Encloses g G) :
    Encloses (fun x => max (f x - g x) 0) fun s i => max (F s i - G (1 - s) i) 0 :=
  ⟨(h.1.sub h'.1).max measurable_const, fun x => by grind [h.2 x, h'.2 x]⟩

theorem excess_add (h' : Encloses g G) (c : ℝ) :
    Encloses (fun x => max (f x - g x + c) 0) fun s i => max (F s i - G (1 - s) i + c) 0 :=
  ⟨((h.1.sub h'.1).add_const c).max measurable_const, fun x => by grind [h.2 x, h'.2 x]⟩

theorem sqrt : Encloses (fun x => √(f x)) fun s i => √(F s i) :=
  ⟨h.1.sqrt, fun x => ⟨sqrt_nonneg _, (h.2 x).2.imp sqrt_le_sqrt sqrt_le_sqrt⟩⟩

theorem reverse : Encloses (f <| -·) F :=
  ⟨h.1.comp measurable_neg, fun x => by simpa using h.2 (-x)⟩

theorem mul_upTo (h' : EnclosesUpTo n g G) :
    EnclosesUpTo n (fun x => f x * g x) fun s i => F s i * G s i :=
  ⟨h.mul h'.1, by simp +contextual [h'.2]⟩

theorem exists_le (n : ℕ) : ∃ C, ∀ x, layer x < n → ‖f x‖ ≤ C :=
  ((Set.finite_Iio n).image (F 1)).bddAbove.imp fun _ le x hx =>
    (norm_of_nonneg (h.nonneg x)).trans_le ((h.2 x).2.2.trans (le ⟨_, hx, rfl⟩))

end Encloses

namespace EnclosesUpTo

variable (h : EnclosesUpTo n f F)
include h

theorem mul (h' : Encloses g G) : EnclosesUpTo n (fun x => f x * g x) fun s i => F s i * G s i :=
  ⟨h.1.mul h', by simp +contextual [h.2]⟩

theorem add (h' : EnclosesUpTo n g G) :
    EnclosesUpTo n (fun x => f x + g x) fun s i => F s i + G s i :=
  ⟨h.1.add h'.1, by simp +contextual [h.2, h'.2]⟩

theorem reverse : EnclosesUpTo n (f <| -·) F := ⟨h.1.reverse, by simp +contextual [h.2]⟩

theorem square : EnclosesUpTo n (f · ^ 2) (F · · ^ 2) := ⟨h.sq, by simp +contextual [h.2]⟩

theorem bounded : ∃ C, ∀ x, ‖f x‖ ≤ C :=
  have ⟨C, le⟩ := h.exists_le n
  ⟨|C|, fun x =>
    (lt_or_ge _ n).elim (le x · |>.trans (le_abs_self C)) (by simp +contextual [h.2 x])⟩

end EnclosesUpTo

/-! ### Integrals and convolutions -/

/-- A radial weight, whose integral over layer `i` is `μ i`. -/
structure HasMasses (ω : Space → ℝ) (μ : ℕ → ℝ) : Prop where
  measurable : Measurable ω
  integrable : LocallyIntegrable ω
  /-- The weight times `r ^ 2` is a continuous function `ρ ≥ 0` of the radius. The masses include
  the factor `1 / (2 π) ^ 3`. -/
  radial : ∃ ρ : ℝ → ℝ, Continuous ρ ∧ 0 ≤ ρ ∧ (∀ r > (0 : ℝ), ∀ d : Dir, r ^ 2 * ω (r • d) = ρ r) ∧
    ∀ i : ℕ, ∫ r in i * up_step..(i + 1 : ℕ) * up_step, ρ r = 2 * π ^ 2 * μ i

theorem hasMasses_one : HasMasses (fun _ => 1) up_volume :=
  ⟨measurable_const, locallyIntegrable_const 1, (· ^ 2), by fun_prop, sq_nonneg, by simp,
    fun _ => by simp [up_volume, up_radius]; /-> ⊢ (((↑x✝ + 1) * up_step) ^ 3 - (↑x✝ * up_step) ^ 3) / (2 + 1) = 2 * π ^ 2 * ((((↑x✝ + 1) * up_step) ^ 3 - (↑x✝ * up_step) ^ 3) / (6 * π ^ 2)) -/ field⟩

theorem hasMasses_coulomb : HasMasses coulombHat fun _ => up_coulomb :=
  ⟨by unfold coulombHat; fun_prop, locallyIntegrable_coulombHat, fun _ => 4 * π, by fun_prop,
    fun _ => by positivity, fun _ _ _ => by rw [coulombHat, Dir.norm_smul, sq_abs]; /-> ⊢ x✝² ^ 2 * (4 * π / x✝² ^ 2) = (fun x => 4 * π) x✝² -/ field,
    fun _ => by simp [up_coulomb]; /-> ⊢ 4 * (((↑x✝ + 1) * up_step - ↑x✝ * up_step) * π) = 2 * π ^ 2 * (2 * up_step / π) -/ field⟩

/-- The mean of a radial step function over a sphere of radius `i + ½`, whose centre is at the
distance `k + ½`. Its least and greatest distances from the origin are then integers. -/
def sphereMean (φ : ℕ → ℝ) (k i : ℕ) : ℝ :=
  (∑ l ∈ Ico (k - i + (i - k)) (k + i + 1), (2 * l + 1) * φ l) / ((2 * k + 1) * (2 * i + 1) : ℕ)

/-- **Archimedes' theorem.** The part of a sphere that lies in layer `l` has an area proportional to
`(l + 1) ^ 2 - l ^ 2`. -/
theorem integral_sphere_steps (φ : ℕ → ℝ) (k i : ℕ) (d : Dir) :
    ∫ d' : Dir, φ ⌊‖(k + 1 / 2 : ℝ) • d.1 - (i + 1 / 2 : ℝ) • d'.1‖⌋₊ ∂𝕊 = sphereMean φ k i := by
  have step (l : ℕ) : Set.EqOn (fun u => φ ⌊√u⌋₊) (fun _ => φ l)
      (Set.uIoo (l ^ 2) ((l + 1 : ℕ) ^ 2)) := fun u h => by
    --> l : ℕ;  u : ℝ;  h : u ∈ Set.uIoo (↑l ^ 2) (↑(l + 1) ^ 2)  ⊢ (fun u => φ ⌊√u⌋₊) u = (fun x => φ l) u
    rw [Set.uIoo_of_le (by gcongr; simp), Nat.cast_succ] at h
    --> h : u ∈ Set.Ioo (↑l ^ 2) ((↑l + 1) ^ 2)
    exact congrArg φ ((Nat.floor_eq_iff (sqrt_nonneg _)).2
      ⟨le_sqrt_of_sq_le h.1.le, (sqrt_lt' (by positivity)).2 h.2⟩)
  --> step : ∀ (l : ℕ), Set.EqOn (fun u => φ ⌊√u⌋₊) (fun x => φ l) (Set.uIoo (↑l ^ 2) (↑(l + 1) ^ 2))
  have total := intervalIntegral.sum_integral_adjacent_intervals_Ico (a := fun l => l ^ 2)
    (μ := volume) (by omega : k - i + (i - k) ≤ k + i + 1) fun l _ =>
      intervalIntegrable_const.congr_uIoo (step l).symm
  --> total : ∑ k ∈ Ico (k - i + (i - k)) (k + i + 1), ∫ (x : ℝ) in ↑k ^ 2..↑(k + 1) ^ 2, φ ⌊√x⌋₊ = ∫ (x : ℝ) in ↑(k - i + (i - k)) ^ 2..↑(k + i + 1) ^ 2, φ ⌊√x⌋₊
  simp only [intervalIntegral.integral_congr_uIoo (step _), intervalIntegral.integral_const,
    show ∀ l : ℕ, ((l + 1 : ℕ) ^ 2 - l ^ 2 : ℝ) = 2 * l + 1 by intro; push_cast; /-> ⊢ (↑l✝ + 1) ^ 2 - ↑l✝ ^ 2 = 2 * ↑l✝ + 1 -/ ring,
    smul_eq_mul] at total
  -- The squared distance is linear in the cosine, which is uniformly distributed.
  --> total : ∑ x ∈ Ico (k - i + (i - k)) (k + i + 1), (2 * ↑x + 1) * φ x = …
  have cosine (a b : ℝ) (d' : Dir) :
      ‖a • d.1 - b • d'.1‖ = √(a ^ 2 + b ^ 2 - 2 * a * b * inner ℝ d.1 d') := by
    rw [← sqrt_sq (norm_nonneg _), norm_sub_sq_real]
    --> ⊢ √(‖a • ↑d‖ ^ 2 - 2 * inner ℝ (a • ↑d) (b • ↑d') + ‖b • ↑d'‖ ^ 2) = …
    simp only [Dir.norm_smul, sq_abs, real_inner_smul_left, inner_smul_right]
    --> ⊢ √(a ^ 2 - 2 * (b * (a * inner ℝ ↑d ↑d')) + b ^ 2) = √(a ^ 2 + b ^ 2 - 2 * a * b * inner ℝ ↑d ↑d')
    ring_nf
  have height (a b : ℝ) := integral_map (μ := 𝕊) (f := fun c => φ ⌊√(a - b * c)⌋₊)
    d.measurePreserving_inner.1.aemeasurable (Measurable.aestronglyMeasurable (by fun_prop))
  --> height : ∀ (a b : ℝ), ∫ (y : ℝ), φ ⌊√(a - b * y)⌋₊ ∂Measure.map (fun n => inner ℝ ↑d ↑n) 𝕊 = ∫ (x : Dir), φ ⌊√(a - b * inner ℝ ↑d ↑x)⌋₊ ∂𝕊
  simp only [cosine]
  --> ⊢ ∫ (d' : Dir), φ ⌊√((↑k + 1 / 2) ^ 2 + (↑i + 1 / 2) ^ 2 - 2 * (↑k + 1 / 2) * (↑i + 1 / 2) * inner ℝ ↑d ↑d')⌋₊ ∂𝕊 = sphereMean φ k i
  rw [← height, d.measurePreserving_inner.2, heightMeasure, integral_smul_measure,
    integral_Icc_eq_integral_Ioc, ← intervalIntegral.integral_of_le (by simp),
    intervalIntegral.integral_comp_sub_mul (φ ⌊√·⌋₊) (by positivity), sphereMean, total, smul_smul,
    div_eq_inv_mul (intervalIntegral ..), smul_eq_mul]
  --> ⊢ 2⁻¹.toReal * (2 * (↑k + 1 / 2) * (↑i + 1 / 2))⁻¹ * ∫ (x : ℝ) in (↑k + 1 / 2) ^ 2 + (↑i + 1 / 2) ^ 2 - 2 * (↑k + 1 / 2) * (↑i + 1 / 2) * 1..(↑k + 1 / 2) ^ 2 + (↑i + 1 / 2) ^ 2 - 2 * (↑k + 1 / 2) * (↑i + 1 / 2) * -1, φ ⌊√x⌋₊ = (↑((2 * k + 1) * (2 * i + 1)))⁻¹ * ∫ (x : ℝ) in ↑(k - i + (i - k)) ^ 2..↑(k + i + 1) ^ 2, φ ⌊√x⌋₊
  refine congrArg₂ _ (by simp; field) (congrArg₂ (intervalIntegral _ · · _) ?_ (by push_cast; /-> ⊢ (↑k + 1 / 2) ^ 2 + (↑i + 1 / 2) ^ 2 - 2 * (↑k + 1 / 2) * (↑i + 1 / 2) * -1 = (↑k + ↑i + 1) ^ 2 -/ ring))
  --> ⊢ (↑k + 1 / 2) ^ 2 + (↑i + 1 / 2) ^ 2 - 2 * (↑k + 1 / 2) * (↑i + 1 / 2) * 1 = ↑(k - i + (i - k)) ^ 2
  obtain h | h := le_total k i <;> simp [h] <;> ring

/-- The bounds of a function on three layers together. -/
def widened (G : ℕ → ℕ → ℝ) (s l : ℕ) : ℝ := up_extreme s (G s (l - 1)) (G s l) (G s (l + 1))

variable (pos : 0 < up_step)
include pos

theorem layer_lt {x : Space} : layer x < n ↔ ‖x‖ < n * up_step := by
  rw [layer, Nat.floor_lt (by positivity), div_lt_iff₀ pos]

theorem layer_mem (x : Space) : layer x * up_step ≤ ‖x‖ ∧ ‖x‖ < (layer x + 1) * up_step :=
  ⟨not_lt.1 (by simp [← layer_lt pos]), mod_cast (layer_lt pos).1 (lt_add_one _)⟩

theorem layer_surjective : layer.Surjective := fun i =>
  ⟨(i * up_step) • Dir.up.1, by simp [layer, Dir.norm_smul, abs_of_pos pos, pos.ne']⟩

theorem layer_sub_lt {x y : Space} (h : layer x < n) (h' : layer y < N) :
    layer (x - y) < n + N := by
  push_cast [layer_lt pos] at *; /-> h : ‖x‖ < ↑n * up_step;  h' : ‖y‖ < ↑N * up_step  ⊢ ‖x - y‖ < (↑n + ↑N) * up_step -/ linarith [norm_sub_le x y]

theorem encloses_norm : Encloses norm up_radius :=
  ⟨measurable_norm, fun x => by simp [up_radius, pos, layer_mem, le_of_lt]⟩

/-- Bounds on the means over spheres give bounds on an integral. -/
theorem HasMasses.of_means (hω : HasMasses ω μ) (hf : Measurable f)
    (bounded : ∀ x, layer x < n → ‖f x‖ ≤ c) (zero : ∀ x, n ≤ layer x → f x = 0)
    (means : ∀ r > (0 : ℝ), ∀ i < n, (∀ d : Dir, layer (r • d) = i) →
      Integrable (fun d : Dir => f (r • d)) 𝕊 →
      0 ≤ F 0 i ∧ F 0 i ≤ ∫ d, f (r • d) ∂𝕊 ∧ ∫ d, f (r • d) ∂𝕊 ≤ F 1 i) :
    0 ≤ ∑ i ∈ range n, μ i * F 0 i ∧ ∑ i ∈ range n, μ i * F 0 i ≤ overMomenta (fun x => ω x * f x) ∧
    overMomenta (fun x => ω x * f x) ≤ ∑ i ∈ range n, μ i * F 1 i := by
  obtain ⟨ρ, hρ, nonneg, radial, mass⟩ := hω.radial
  --> ρ : ℝ → ℝ;  hρ : Continuous ρ;  nonneg : 0 ≤ ρ
  --> radial : ∀ r > 0, ∀ (d : Dir), r ^ 2 * ω (r • ↑d) = ρ r
  --> mass : ∀ (i : ℕ), ∫ (r : ℝ) in ↑i * up_step..↑(i + 1) * up_step, ρ r = 2 * π ^ 2 * μ i
  simp only [← not_lt, layer_lt pos] at zero
  -- Use polar coordinates, and split the radial integral into layers.
  --> zero : ∀ (x : Space), ¬‖x‖ < ↑n * up_step → f x = 0
  obtain ⟨hi, polar⟩ := integral_polar (IntegrableOn.integrable_of_forall_notMem_eq_zero
    (Integrable.mul_bdd
      ((hω.2.integrableOn_isCompact (isCompact_closedBall 0 (n * up_step))).mono_set
        Metric.ball_subset_closedBall)
      hf.aestronglyMeasurable (ae_restrict_of_forall_mem measurableSet_ball fun x h =>
        bounded x ((layer_lt pos).2 (by simpa using h))))
    fun x h => by simp [zero x (by simpa using h)])
  --> hi : IntegrableOn (fun r => r ^ 2 • ∫ (n : Dir), ω (r • ↑n) * f (r • ↑n) ∂𝕊) (Set.Ioi 0) volume
  --> polar : ∫ (x : Space), ω x * f x = (4 * π) • ∫ (r : ℝ) in Set.Ioi 0, r ^ 2 • ∫ (n : Dir), ω (r • ↑n) * f (r • ↑n) ∂𝕊
  have order (i : ℕ) : i * up_step < (i + 1 : ℕ) * up_step := by simp [pos]
  have piece (i) := (intervalIntegrable_iff_integrableOn_Ioc_of_le (order i).le).2
    (hi.mono_set fun r h => h.1.trans_le' (by positivity))
  --> piece : ∀ (i : ℕ), IntervalIntegrable (fun r => r ^ 2 • ∫ (n : Dir), ω (r • ↑n) * f (r • ↑n) ∂𝕊) volume (↑i * up_step) (↑(i + 1) * up_step)
  have split := intervalIntegral.sum_integral_adjacent_intervals (a := (· * up_step)) (n := n)
    fun i _ => piece i
  --> split : ∑ k ∈ range n, ∫ (x : ℝ) in ↑k * up_step..↑(k + 1) * up_step, x ^ 2 • ∫ (n : Dir), ω (x • ↑n) * f (x • ↑n) ∂𝕊 = ∫ (x : ℝ) in ↑0 * up_step..↑n * up_step, x ^ 2 • ∫ (n : Dir), ω (x • ↑n) * f (x • ↑n) ∂𝕊
  rw [Nat.cast_zero, zero_mul, intervalIntegral.integral_of_le (by positivity),
    ← setIntegral_eq_of_subset_of_forall_sdiff_eq_zero measurableSet_Ioi Set.Ioc_subset_Ioi_self
      fun r h => by simp [fun d : Dir => zero (r • d) (by grind [d.norm_smul r])]] at split
  --> split : … = ∫ (x : ℝ) in Set.Ioi 0, … ∂volume
  rw [overMomenta, polar, ← split, smul_eq_mul, ← mul_assoc,
    show _ * (4 * π) = (2 * π ^ 2)⁻¹ by field, mul_sum]
  --> ⊢ 0 ≤ ∑ i ∈ range n, μ i * F 0 i ∧ ∑ i ∈ range n, μ i * F 0 i ≤ ∑ i ∈ range n, (2 * π ^ 2)⁻¹ * ∫ (x : ℝ) in ↑i * up_step..↑(i + 1) * up_step, x ^ 2 • ∫ (n : Dir), ω (x • ↑n) * f (x • ↑n) ∂𝕊 ∧ ∑ i ∈ range n, (2 * π ^ 2)⁻¹ * ∫ (x : ℝ) in ↑i * up_step..↑(i + 1) * up_step, x ^ 2 • ∫ (n : Dir), ω (x • ↑n) * f (x • ↑n) ∂𝕊 ≤ ∑ i ∈ range n, μ i * F 1 i
  have sums {a b c : ℕ → ℝ} (h : ∀ i ∈ range n, 0 ≤ a i ∧ a i ≤ b i ∧ b i ≤ c i) :=
    And.intro (sum_nonneg (h · · |>.1))
      (And.intro (sum_le_sum (h · · |>.2.1)) (sum_le_sum (h · · |>.2.2)))
  --> sums : ∀ {a b c : ℕ → ℝ}, (∀ i ∈ range n, 0 ≤ a i ∧ a i ≤ b i ∧ b i ≤ c i) → 0 ≤ ∑ i ∈ range n, a i ∧ ∑ i ∈ range n, a i ≤ ∑ i ∈ range n, b i ∧ ∑ i ∈ range n, b i ≤ ∑ i ∈ range n, c i
  refine sums fun i hi => ?_
  -- On one layer, integrate the bounds over the radius.
  --> i : ℕ;  hi : i ∈ range n  ⊢ 0 ≤ μ i * F 0 i ∧ μ i * F 0 i ≤ … ∧ … ≤ μ i * F 1 i
  have each (r) (h : r ∈ Set.Ioo (i * up_step) ((i + 1 : ℕ) * up_step)) : 0 ≤ ρ r * F 0 i ∧
      r ^ 2 • ∫ d, ω (r • d) * f (r • d) ∂𝕊 ∈ Set.Icc (ρ r * F 0 i) (ρ r * F 1 i) := by
    have hr : 0 < r := h.1.trans_le' (by positivity)
    have at_i (d : Dir) : layer (r • d) = i := Nat.eq_of_lt_succ_of_not_lt
      (by rw [layer_lt pos, Dir.norm_smul]; grind) (by rw [layer_lt pos, Dir.norm_smul]; /-> d : Dir  ⊢ ¬|r| < ↑i * up_step -/ grind)
    obtain ⟨a, b, c⟩ := means r hr i (mem_range.1 hi) at_i
      (.of_bound (Measurable.aestronglyMeasurable (by fun_prop)) c
        (.of_forall fun d => bounded _ (by grind [at_i d])))
    --> bounded : ∀ (x : Space), layer x < n → ‖f x‖ ≤ c✝;  a : 0 ≤ F 0 i
    --> b : F 0 i ≤ ∫ (d : Dir), f (r • ↑d) ∂𝕊;  c : ∫ (d : Dir), f (r • ↑d) ∂𝕊 ≤ F 1 i
    simp only [← integral_smul]
    --> ⊢ 0 ≤ ρ r * F 0 i ∧ ∫ (a : Dir), r ^ 2 • (ω (r • ↑a) * f (r • ↑a)) ∂𝕊 ∈ Set.Icc (ρ r * F 0 i) (ρ r * F 1 i)
    simp only [smul_eq_mul, ← mul_assoc, radial r hr, integral_const_mul]
    --> ⊢ 0 ≤ ρ r * F 0 i ∧ ρ r * ∫ (a : Dir), f (r • ↑a) ∂𝕊 ∈ Set.Icc (ρ r * F 0 i) (ρ r * F 1 i)
    exact ⟨mul_nonneg (nonneg r) a, mul_le_mul_of_nonneg_left b (nonneg r),
      mul_le_mul_of_nonneg_left c (nonneg r)⟩
  have plain (c) :=
    (hρ.mul_const c).intervalIntegrable (μ := volume) (i * up_step) ((i + 1 : ℕ) * up_step)
  --> plain : ∀ (c : ℝ), IntervalIntegrable (fun x => ρ x * c) volume (↑i * up_step) (↑(i + 1) * up_step)
  have mono {f g} :=
    intervalIntegral.integral_mono_on_of_le_Ioo (μ := volume) (f := f) (g := g) (order i).le
  --> mono : ∀ {f g : ℝ → ℝ}, IntervalIntegrable f volume (↑i * up_step) (↑(i + 1) * up_step) → IntervalIntegrable g volume (↑i * up_step) (↑(i + 1) * up_step) → ∀ [NullSingletonClass volume], (∀ x ∈ Set.Ioo (↑i * up_step) (↑(i + 1) * up_step), f x ≤ g x) → ∫ (u : ℝ) in ↑i * up_step..↑(i + 1) * up_step, f u ≤ ∫ (u : ℝ) in ↑i * up_step..↑(i + 1) * up_step, g u
  rw [le_inv_mul_iff₀ (by positivity), inv_mul_le_iff₀ (by positivity),
    ← mul_nonneg_iff_of_pos_left (by positivity : 0 < 2 * π ^ 2)]
  --> ⊢ 0 ≤ 2 * π ^ 2 * (μ i * F 0 i) ∧ 2 * π ^ 2 * (μ i * F 0 i) ≤ … ∧ … ≤ 2 * π ^ 2 * (μ i * F 1 i)
  simp only [← mul_assoc, ← mass, ← intervalIntegral.integral_mul_const]
  --> ⊢ 0 ≤ ∫ (x : ℝ) in ↑i * up_step..↑(i + 1) * up_step, ρ x * F 0 i ∧ ∫ (x : ℝ) in ↑i * up_step..↑(i + 1) * up_step, ρ x * F 0 i ≤ … ∧ … ≤ ∫ (x : ℝ) in ↑i * up_step..↑(i + 1) * up_step, ρ x * F 1 i
  exact ⟨le_of_eq_of_le (by simp) (mono intervalIntegrable_const (plain _) (each · · |>.1)),
    mono (plain _) (piece i) (each · · |>.2.1), mono (piece i) (plain _) (each · · |>.2.2)⟩

/-- **The integral of an enclosed function.** -/
theorem HasMasses.total (hω : HasMasses ω μ) (h : EnclosesUpTo n f F) :
    overMomenta (fun x => ω x * f x) ∈
      Set.Icc (∑ i ∈ range n, μ i * F 0 i) (∑ i ∈ range n, μ i * F 1 i) :=
  (hω.of_means pos h.measurable (h.exists_le n).choose_spec h.2 fun r _ _ _ at_i hi =>
    have mem (d : Dir) := at_i d ▸ h.mem (r • d)
    ⟨(mem .up).1, (convex_Icc _ _).integral_mem isClosed_Icc (.of_forall (mem · |>.2)) hi⟩).2

theorem EnclosesUpTo.total (h : EnclosesUpTo n f F) :
    overMomenta f ∈
      Set.Icc (∑ i ∈ range n, up_volume i * F 0 i) (∑ i ∈ range n, up_volume i * F 1 i) := by
  simpa only [one_mul] using hasMasses_one.total pos h

/-- Moving two vectors to the middles of their layers changes their distance by at most one
layer. -/
theorem Encloses.mem_widened (h : Encloses g G) {x y : Space} {d d' : Dir} (hx : ‖x‖ • d.1 = x)
    (hy : ‖y‖ • d'.1 = y) :
    letI l := ⌊‖(layer x + 1 / 2 : ℝ) • d.1 - (layer y + 1 / 2 : ℝ) • d'.1‖⌋₊
    widened G 0 l ≤ g (x - y) ∧ g (x - y) ≤ widened G 1 l := by
  have near {x : Space} {d : Dir} (hx : ‖x‖ • d.1 = x) :
      ‖(layer x + 1 / 2 : ℝ) • d.1 - up_step⁻¹ • x‖ ≤ 1 / 2 := by
    nth_rw 2 [← hx]
    --> ⊢ ‖(↑(layer x) + 1 / 2) • ↑d - up_step⁻¹ • ‖x‖ • ↑d‖ ≤ 1 / 2
    rw [smul_smul, ← sub_smul, Dir.norm_smul, inv_mul_eq_div, layer]
    --> ⊢ |↑⌊‖x‖ / up_step⌋₊ + 1 / 2 - ‖x‖ / up_step| ≤ 1 / 2
    grind [Nat.floor_le (by positivity : 0 ≤ ‖x‖ / up_step), Nat.lt_floor_add_one (‖x‖ / up_step)]
  have le := norm_sub_le_of_le (near hx) (near hy)
  --> le : ‖(↑(layer x) + 1 / 2) • ↑d - up_step⁻¹ • x - ((↑(layer y) + 1 / 2) • ↑d' - up_step⁻¹ • y)‖ ≤ 1 / 2 + 1 / 2
  grw [sub_sub_sub_comm, ← smul_sub, ← abs_norm_sub_norm_le, norm_smul_of_nonneg (by positivity),
    inv_mul_eq_div, add_halves, abs_sub_le_iff, sub_le_iff_le_add', sub_le_iff_le_add'] at le
  --> le : ‖(↑(layer x) + 1 / 2) • ↑d - (↑(layer y) + 1 / 2) • ↑d'‖ ≤ ‖x - y‖ / up_step + 1 ∧ ‖x - y‖ / up_step ≤ ‖(↑(layer x) + 1 / 2) • ↑d - (↑(layer y) + 1 / 2) • ↑d'‖ + 1
  replace le := le.imp Nat.floor_le_floor Nat.floor_le_floor
  --> le : ⌊…⌋₊ ≤ ⌊‖x - y‖ / up_step + 1⌋₊ ∧ ⌊‖x - y‖ / up_step⌋₊ ≤ ⌊…⌋₊
  rw [Nat.floor_add_one (by positivity), Nat.floor_add_one (by positivity), ← layer] at le
  --> le : … ≤ layer (x - y) + 1 ∧ layer (x - y) ≤ ⌊…⌋₊ + 1
  generalize ⌊‖(_ : Space)‖⌋₊ = l at le ⊢
  --> l : ℕ;  le : l ≤ layer (x - y) + 1 ∧ layer (x - y) ≤ l + 1
  --> ⊢ widened G 0 l ≤ g (x - y) ∧ g (x - y) ≤ widened G 1 l
  obtain e | e | e : layer (x - y) = l - 1 ∨ layer (x - y) = l ∨ layer (x - y) = l + 1 := by omega
  all_goals simp [widened, up_extreme, e ▸ h.2 (x - y)]

/-- **The convolution of two enclosed functions.** For layer `k` it needs `n k` layers of the
first. -/
theorem HasMasses.convolve {n : ℕ → ℕ} (hω : HasMasses ω μ) (hf : Encloses f F)
    (hg : EnclosesUpTo N g G) (zero : ∀ x y, n (layer x) ≤ layer y → f y * g (x - y) = 0) :
    Encloses (convolve overMomenta (fun y => ω y * f y) g)
      fun s k => ∑ i ∈ range (n k), μ i * (F s i * sphereMean (widened G s) k i) := by
  obtain ⟨_, _, _⟩ := And.intro hω.1 (And.intro hf.1 hg.measurable)
  --> left✝¹ : Measurable ω;  left✝ : Measurable f;  right✝ : Measurable g
  refine ⟨(StronglyMeasurable.integral_prod_right (f := fun x y => ω y * f y * g (x - y))
    (Measurable.stronglyMeasurable (by fun_prop))).measurable.const_mul _, fun x => ?_⟩
  --> x : Space
  --> ⊢ 0 ≤ ∑ i ∈ range (n (layer x)), μ i * (F 0 i * sphereMean (widened G 0) (layer x) i) ∧ ∑ i ∈ range (n (layer x)), μ i * (F 0 i * sphereMean (widened G 0) (layer x) i) ≤ Boxes.convolve overMomenta (fun y => ω y * f y) g x ∧ Boxes.convolve overMomenta (fun y => ω y * f y) g x ≤ ∑ i ∈ range (n (layer x)), μ i * (F 1 i * sphereMean (widened G 1) (layer x) i)
  obtain ⟨⟨_, a⟩, ⟨_, b⟩, d, hx⟩ :=
    And.intro (hf.exists_le (n (layer x))) (And.intro hg.bounded (exists_dir x))
  --> w✝¹ : ℝ;  a : ∀ (x_1 : Space), layer x_1 < n (layer x) → ‖f x_1‖ ≤ w✝¹;  w✝ : ℝ
  --> b : ∀ (x : Space), ‖g x‖ ≤ w✝;  d : Dir;  hx : ‖x‖ • ↑d = x
  simp only [Boxes.convolve, mul_assoc]
  --> ⊢ … ∧ (… ≤ overMomenta fun k => ω k * (f k * g (x - k))) ∧ (overMomenta fun k => ω k * (f k * g (x - k))) ≤ …
  refine hω.of_means (F := fun s i => F s i * sphereMean (widened G s) (layer x) i) pos
    (by fun_prop) (fun y h => norm_mul_le_of_le (a y h) (b _)) (zero x) fun r hr i _ at_i hi => ?_
  --> r : ℝ;  hr : r > 0;  i : ℕ;  x✝ : i < n (layer x);  at_i : ∀ (d : Dir), layer (r • ↑d) = i
  --> hi : Integrable (fun d => f (r • ↑d) * g (x - r • ↑d)) 𝕊
  --> ⊢ 0 ≤ F 0 i * … ∧ F 0 i * … ≤ ∫ (d : Dir), f (r • ↑d) * g (x - r • ↑d) ∂𝕊 ∧ ∫ (d : Dir), f (r • ↑d) * g (x - r • ↑d) ∂𝕊 ≤ F 1 i * …
  have first (d : Dir) := at_i d ▸ hf.mem (r • d)
  --> first : ∀ (d : Dir), 0 ≤ F 0 i ∧ F 0 i ≤ f (r • ↑d) ∧ f (r • ↑d) ≤ F 1 i
  have second (d' : Dir) :=
    at_i d' ▸ hg.mem_widened (y := r • d') (d' := d') pos hx (by rw [Dir.norm_smul, abs_of_pos hr])
  --> second : ∀ (d' : Dir), widened G 0 ⌊‖(↑(layer x) + 1 / 2) • ↑d - (↑i + 1 / 2) • ↑d'‖⌋₊ ≤ g (x - r • ↑d') ∧ g (x - r • ↑d') ≤ widened G 1 ⌊‖(↑(layer x) + 1 / 2) • ↑d - (↑i + 1 / 2) • ↑d'‖⌋₊
  have low (l) : 0 ≤ widened G 0 l := by
    simp [widened, up_extreme, ((layer_surjective pos).forall (p := (0 ≤ G 0 ·))).2 (hg.mem · |>.1)]
  have steps (φ : ℕ → ℝ) (a b : ℝ) : Integrable (fun d' : Dir => φ ⌊‖a • d.1 - b • d'.1‖⌋₊) 𝕊 :=
    have ⟨C, le⟩ := ((Set.finite_Iic ⌊|a| + |b|⌋₊).image (‖φ ·‖)).bddAbove
    .of_bound (Measurable.aestronglyMeasurable (by fun_prop)) C (.of_forall fun d' =>
      le ⟨_, Nat.floor_le_floor (norm_sub_le_of_le (d.norm_smul a).le (d'.norm_smul b).le), rfl⟩)
  -- Compare the integrands in each direction.
  simp only [← integral_sphere_steps _ _ _ d, ← integral_const_mul]
  --> ⊢ 0 ≤ ∫ (a : Dir), F 0 i * widened G 0 ⌊‖(↑(layer x) + 1 / 2) • ↑d - (↑i + 1 / 2) • ↑a‖⌋₊ ∂𝕊 ∧ ∫ (a : Dir), F 0 i * widened G 0 ⌊‖(↑(layer x) + 1 / 2) • ↑d - (↑i + 1 / 2) • ↑a‖⌋₊ ∂𝕊 ≤ … ∧ … ≤ ∫ (a : Dir), F 1 i * widened G 1 ⌊‖(↑(layer x) + 1 / 2) • ↑d - (↑i + 1 / 2) • ↑a‖⌋₊ ∂𝕊
  exact ⟨integral_nonneg fun d => mul_nonneg (first d).1 (low _),
    integral_mono ((steps ..).const_mul _) hi fun d =>
      mul_le_mul (first d).2.1 (second d).1 (low _) (hf.nonneg _),
    integral_mono hi ((steps ..).const_mul _) fun d =>
      mul_le_mul (first d).2.2 (second d).2 (hg.nonneg _) ((hf.nonneg _).trans (first d).2.2)⟩

/-- In a convolution, it is enough that the second function has a finite range. -/
theorem HasMasses.convolve_all (hω : HasMasses ω μ) (hf : Encloses f F) (hg : EnclosesUpTo N g G) :
    Encloses (Boxes.convolve overMomenta (fun y => ω y * f y) g)
      fun s k => ∑ i ∈ range (k + 1 + N), μ i * (F s i * sphereMean (widened G s) k i) := by
  refine hω.convolve pos hf hg fun x y far => mul_eq_zero_of_right _ (hg.2 _ ?_)
  --> x y : Space;  far : layer x + 1 + N ≤ layer y  ⊢ N ≤ layer (x - y)
  contrapose! far
  --> far : layer (x - y) < N  ⊢ layer y < layer x + 1 + N
  simpa using layer_sub_lt pos (lt_add_one (layer x)) far

/-- The ranges of two functions add up in their convolution. -/
theorem EnclosesUpTo.convolve (hf : EnclosesUpTo n f F) (hg : EnclosesUpTo N g G) :
    EnclosesUpTo (n + N) (convolve overMomenta f g)
      fun s k => ∑ i ∈ range n, up_volume i * (F s i * sphereMean (widened G s) k i) := by
  refine ⟨?_, fun x far => ?_⟩
  --> ⊢ Encloses (Boxes.convolve overMomenta f g) …
  · simpa only [one_mul] using
      hasMasses_one.convolve (n := fun _ => n) pos hf.1 hg (by simp +contextual [hf.2])
  --> x : Space;  far : n + N ≤ layer x  ⊢ Boxes.convolve overMomenta f g x = 0
  suffices ∀ y, f y * g (x - y) = 0 by simp [Boxes.convolve, overMomenta, this]
  refine fun y => mul_eq_zero.2 (.imp (hf.2 _) (hg.2 _) ?_)
  --> y : Space  ⊢ n ≤ layer y ∨ N ≤ layer (x - y)
  contrapose! far
  --> far : layer y < n ∧ layer (x - y) < N  ⊢ layer x < n + N
  simpa using layer_sub_lt pos far.1 ((layer_neg _).trans_lt far.2)

/-- A step function is constant inside each layer. -/
theorem ae_continuousAt_layer (φ : ℕ → ℝ) : ∀ᵐ x, ContinuousAt (fun y => φ (layer y)) x := by
  filter_upwards [ae_all_iff.2 fun i : ℕ => ae_norm_ne (i * up_step)] with x ne
  --> x : Space;  ne : ∀ (i : ℕ), ‖x‖ ≠ ↑i * up_step
  obtain ⟨low, high⟩ := layer_mem pos x
  --> low : ↑(layer x) * up_step ≤ ‖x‖;  high : ‖x‖ < (↑(layer x) + 1) * up_step
  refine (continuousAt_const (y := φ (layer x))).congr ?_
  --> ⊢ (fun x_1 => φ (layer x)) =ᶠ[nhds x] fun y => φ (layer y)
  filter_upwards [continuous_norm.tendsto x (Ioo_mem_nhds (low.lt_of_ne' (ne _)) high)] with y h
  --> y : Space;  h : y ∈ (fun a => ‖a‖) ⁻¹' Set.Ioo (↑(layer x) * up_step) ((↑(layer x) + 1) * up_step)
  --> ⊢ φ (layer x) = φ (layer y)
  rw [Nat.eq_of_lt_succ_of_not_lt ((layer_lt pos).2 (mod_cast h.2))
    ((layer_lt pos).not.2 h.1.not_gt)]

end Jellium.Boxes

end

end Jellium.Upper.Boxes.Enclosure

section Jellium.Upper.Boxes.Spectrum

/-!
# The energy of a state in Fock space

We write the interaction as the variance of the density, less that of each electron with itself. If
no momenta wrap around, this is the energy of a periodic state (`FitsBox.exists_state`).

The operator `c (σ, k)` annihilates the plane wave `k` of spin `σ`. The function `used` is the
indicator of a set of modes that contains all the electrons. Scattering into the other modes adds
the same to both terms, so we leave it out of both.
-/

open Finset Jellium.Fock
open scoped ComplexInnerProductSpace ComplexConjugate

noncomputable section

namespace Jellium.Boxes

variable {G E : Type*} [AddCommGroup G] [Fintype G] [NormedAddCommGroup E] [InnerProductSpace ℂ E]
  [CompleteSpace E] (c : Bool × G → E →L[ℂ] E) (used : Bool → G → ℝ) (Ψ : E)

/-- A Fourier component of the density, within the plane waves that are `used`, applied to `Ψ`. -/
def density (q : G) : E := ∑ σ, ∑ k, (used σ k : ℂ) • star (c (σ, k)) (c (σ, k - q) Ψ)

/-- The Fourier transform of the pair correlation. For `N` electrons with the structure factor `S`,
it is `N (S q - 1)`. -/
def pairSpectrum (q : G) : ℝ :=
  variance Ψ (density c used Ψ q) - ∑ σ, ∑ k, used σ k * ‖c (σ, k - q) Ψ‖ ^ 2

/-- The energy per volume, in a box of volume `1 / τ`. -/
def boxEnergy (τ : ℝ) (kinetic potential : G → ℝ) : ℝ :=
  τ * ∑ σ, ∑ k, kinetic k * ‖c (σ, k) Ψ‖ ^ 2 +
    τ ^ 2 / 2 * ∑ q, potential q * pairSpectrum c used Ψ q

variable {m : ℕ} {c : Bool × Momentum m → E →L[ℂ] E} {used : Bool → Momentum m → ℝ} {Ψ}
  {e : Fin 3 → Space} {count : Bool → ℕ} {R : ℝ}

/-- The spin and the plane wave of each mode. -/
def planeWave : Bool × Momentum m ↪ Bool × (Fin 3 → ℤ) := .prodMap (.refl _) ⟨_, unwrap_injective⟩

variable (e m R) in
/-- The difference of two momenta of at most this length doesn't wrap around. -/
def NeverWraps : Prop :=
  ∀ k l : Momentum m, ‖vector e k‖ ≤ R → ‖vector e l‖ ≤ R → unwrap (k - l) = unwrap k - unwrap l

variable (c used Ψ e count R) in
/-- The state has `count σ` electrons of spin `σ`, whose momenta are too small to wrap around. -/
structure FitsBox : Prop where
  car : IsCAR c
  isHomogeneous : IsHomogeneous planeWave c count Ψ
  /-- A mode is used, or it is empty. -/
  cases σ k : used σ k = 0 ∧ c (σ, k) Ψ = 0 ∨ used σ k = 1
  /-- The modes that are used have momenta of at most `R`. -/
  small σ k : used σ k ≠ 0 → ‖vector e k‖ ≤ R
  sub : NeverWraps m e R

namespace FitsBox

variable (B : FitsBox Ψ c used e count R)
include B

/-- A mode is empty, or its momentum is at most `R`. -/
theorem slow (σ k) : c (σ, k) Ψ = 0 ∨ ‖vector e k‖ ≤ R :=
  (B.cases σ k).imp (·.2) fun h => B.small σ k (by simp [h])

/-- The density is uniform. -/
theorem mean_density (q) : ⟪Ψ, density c used Ψ q⟫ = if q = 0 then (∑ σ, count σ : ℕ) else 0 := by
  have each (σ k u) : ⟪Ψ, (used σ k : ℂ) • star (c (σ, k)) u⟫ = ⟪c (σ, k) Ψ, u⟫ := by
    obtain h | h := B.cases σ k <;> simp [h, inner_star_apply]
  simp only [density, inner_sum, each]
  --> ⊢ ∑ x, ∑ x_1, ⟪(c (x, x_1)) Ψ, (c (x, x_1 - q)) Ψ⟫ = ↑(if q = 0 then ∑ σ, count σ else 0)
  split_ifs with zero
  --> zero : q = 0  ⊢ ∑ x, ∑ x_1, ⟪(c (x, x_1)) Ψ, (c (x, x_1 - q)) Ψ⟫ = ↑(∑ σ, count σ)
  · simpa [zero, Fintype.sum_prod_type, planeWave, B.isHomogeneous.norm] using
      ((B.isHomogeneous.spin true).add (B.isHomogeneous.spin false)).sum_inner Ψ
  -- The state has a sharp momentum, so removing different momenta leaves orthogonal states.
  --> zero : ¬q = 0  ⊢ ∑ x, ∑ x_1, ⟪(c (x, x_1)) Ψ, (c (x, x_1 - q)) Ψ⟫ = ↑0
  rw [Nat.cast_zero]
  --> ⊢ ∑ x, ∑ x_1, ⟪(c (x, x_1)) Ψ, (c (x, x_1 - q)) Ψ⟫ = 0
  refine sum_eq_zero fun σ _ => sum_eq_zero fun k _ => of_not_not fun ne =>
    zero (sub_eq_self.1 (unwrap_injective (a₂ := k) (funext fun n => ?_)))
  --> σ : Bool;  x✝¹ : σ ∈ univ;  k : Momentum m;  x✝ : k ∈ univ
  --> ne : ¬⟪(c (σ, k)) Ψ, (c (σ, k - q)) Ψ⟫ = 0;  n : Fin 3  ⊢ unwrap (k - q) n = unwrap k n
  obtain ⟨⟨_, h⟩, car⟩ := And.intro (B.isHomogeneous.momentum n) B.car
  --> car : IsCAR c;  h : HasTotal c (fun i => ↑((planeWave i).2 n)) w✝ Ψ
  simpa [planeWave] using ((car.hasTotal h _).eq_of_inner (car.hasTotal h _) ne).symm

/-- The square of a density wave, in normal order. -/
theorem normal_order (q) :
    ∑ σ, ∑ σ', ∑ k, ∑ l, ⟪c (σ', l) (c (σ, k - q) Ψ), c (σ', l - q) (c (σ, k) Ψ)⟫ =
      (pairSpectrum c used Ψ q + ‖⟪Ψ, density c used Ψ q⟫‖ ^ 2 : ℝ) := by
  have car := B.car
  --> car : IsCAR c
  have each (σ σ' k l) : ⟪(used σ k : ℂ) • star (c (σ, k)) (c (σ, k - q) Ψ),
        (used σ' l : ℂ) • star (c (σ', l)) (c (σ', l - q) Ψ)⟫ =
      (if (σ', l) = (σ, k) then ((used σ k * ‖c (σ, k - q) Ψ‖ ^ 2 : ℝ) : ℂ) else 0) +
        ⟪c (σ', l) (c (σ, k - q) Ψ), c (σ', l - q) (c (σ, k) Ψ)⟫ := by
    obtain a | a := B.cases σ k; /-> a : used σ k = 0 ∧ (c (σ, k)) Ψ = 0 -/ · simp [a]
    --> a : used σ k = 1
    obtain b | b := B.cases σ' l
    --> b : used σ' l = 0 ∧ (c (σ', l)) Ψ = 0
    · rw [car.anticomm, ite_eq_right (by grind)]; /-> ⊢ … = 0 + ⟪-(c (σ, k - q)) ((c (σ', l)) Ψ), (c (σ', l - q)) ((c (σ, k)) Ψ)⟫ -/ simp [b]
    --> b : used σ' l = 1
    simp only [a, b, Complex.ofReal_one, one_smul]
    --> ⊢ ⟪…, …⟫ = (if (σ', l) = (σ, k) then ↑(1 * ‖(c (σ, k - q)) Ψ‖ ^ 2) else 0) + …
    rw [car.inner_star_star, car.anticomm (σ, k)]
    --> ⊢ (if (σ', l) = (σ, k) then ⟪(c (σ, k - q)) Ψ, (c (σ', l - q)) Ψ⟫ else 0) - ⟪(c (σ', l)) ((c (σ, k - q)) Ψ), -(c (σ', l - q)) ((c (σ, k)) Ψ)⟫ = …
    simp +contextual
  rw [pairSpectrum, variance_eq B.isHomogeneous.norm, sub_right_comm, sub_add_cancel,
    Complex.ofReal_sub,
    show ((‖density c used Ψ q‖ ^ 2 : ℝ) : ℂ) = ⟪density c used Ψ q, density c used Ψ q⟫ by simp,
    density]
  --> ⊢ … = ⟪∑ σ, ∑ k, ↑(used σ k) • (star (c (σ, k))) ((c (σ, k - q)) Ψ), ∑ σ, ∑ k, ↑(used σ k) • (star (c (σ, k))) ((c (σ, k - q)) Ψ)⟫ - ↑(∑ σ, ∑ k, used σ k * ‖(c (σ, k - q)) Ψ‖ ^ 2)
  simp only [sum_inner]
  --> ⊢ … = ∑ x, ∑ i, ⟪↑(used x i) • (star (c (x, i))) ((c (x, i - q)) Ψ), …⟫ - …
  simp only [inner_sum, each]
  --> ⊢ … = ∑ x, ∑ x_1, ∑ x_2, ∑ x_3, ((if (x_2, x_3) = (x, x_1) then ↑(used x x_1 * ‖(c (x, x_1 - q)) Ψ‖ ^ 2) else 0) + ⟪(c (x_2, x_3)) ((c (x, x_1 - q)) Ψ), (c (x_2, x_3 - q)) ((c (x, x_1)) Ψ)⟫) - …
  simp [sum_add_distrib]

variable (he : 0 < cellVolume e)
include he

/-- The density of pairs, as a Fourier series. -/
theorem pairDensity_eq (r : Space) :
    pairDensity e (m + 2) planeWave c Ψ r 0 =
      invVolume e m ^ 2 * ∑ q, (pairSpectrum c used Ψ q + ‖⟪Ψ, density c used Ψ q⟫‖ ^ 2) *
        Real.cos (inner ℝ (vector e q) r) := by
  have car := B.car
  --> car : IsCAR c
  have expand (x σ u) : field c (waves e (m + 2) planeWave (x, σ)) u =
      (√(invVolume e m) : ℂ) • ∑ k, torusWave e (m + 2) (unwrap k) x • c (σ, k) u := by
    rw [invVolume, Real.sqrt_inv]
    --> ⊢ … = ↑(√(↑(m + 2) ^ 3 * cellVolume e))⁻¹ • …
    cases σ <;>
      simp [field_apply, waves, waveOrbital, planeWave, Fintype.sum_prod_type, smul_sum, mul_smul]
  have cosine (a : ℝ) (q) : a * Real.cos (inner ℝ (vector e q) r) =
      (torusWave e (m + 2) (unwrap (m := m) q) r * a).re := by
    simp [torusWave, vector, mul_comm a]
  simp only [pairDensity, expand _ _ Ψ, map_smul, norm_ofReal_smul_sq]
  --> ⊢ ∑ x, ∑ x_1, √(invVolume e m) ^ 2 * ‖((field c) (waves e (m + 2) planeWave (0, x_1))) (∑ k, torusWave e (m + 2) (unwrap k) r • (c (x, k)) Ψ)‖ ^ 2 = …
  simp only [expand, norm_ofReal_smul_sq, Real.sq_sqrt (invVolume_pos he).le, ← mul_assoc, ← sq,
    ← mul_sum, cosine, ← B.normal_order]
  --> ⊢ invVolume e m ^ 2 * ∑ i, ∑ i_1, ‖∑ k, torusWave e (m + 2) (unwrap k) 0 • (c (i_1, k)) (∑ k, torusWave e (m + 2) (unwrap k) r • (c (i, k)) Ψ)‖ ^ 2 = invVolume e m ^ 2 * ∑ x, (torusWave e (m + 2) (unwrap x) r * ∑ σ, ∑ σ', ∑ k, ∑ l, ⟪(c (σ', l)) ((c (σ, k - x)) Ψ), (c (σ', l - x)) ((c (σ, k)) Ψ)⟫).re
  simp only [norm_sq_eq_re (E := E), ← Complex.re_sum]
  --> ⊢ invVolume e m ^ 2 * (∑ i, ∑ i_1, ⟪…, ∑ k, torusWave e (m + 2) (unwrap k) 0 • (c (i_1, k)) (∑ k, torusWave e (m + 2) (unwrap k) r • (c (i, k)) Ψ)⟫).re = invVolume e m ^ 2 * (∑ i, torusWave e (m + 2) (unwrap i) r * ∑ σ, ∑ σ', ∑ k, ∑ l, ⟪(c (σ', l)) ((c (σ, k - i)) Ψ), (c (σ', l - i)) ((c (σ, k)) Ψ)⟫).re
  congr 2
  --> ⊢ ∑ i, … = ∑ i, …
  simp only [mul_sum, sum_comm (s := (univ : Finset (Momentum m))) (t := (univ : Finset Bool))]
  --> ⊢ … = ∑ x, ∑ y, ∑ x_1, ∑ x_2, ∑ i, torusWave e (m + 2) (unwrap x_1) r * ⟪(c (y, i)) ((c (x, x_2 - x_1)) Ψ), (c (y, i - x_1)) ((c (x, x_2)) Ψ)⟫
  refine sum_congr rfl fun σ _ => sum_congr rfl fun σ' _ => ?_
  --> σ : Bool;  x✝¹ : σ ∈ univ;  σ' : Bool;  x✝ : σ' ∈ univ
  --> ⊢ ⟪∑ k, torusWave e (m + 2) (unwrap k) 0 • (c (σ', k)) (∑ k, torusWave e (m + 2) (unwrap k) r • (c (σ, k)) Ψ), ∑ k, torusWave e (m + 2) (unwrap k) 0 • (c (σ', k)) (∑ k, torusWave e (m + 2) (unwrap k) r • (c (σ, k)) Ψ)⟫ = ∑ x, ∑ x_1, ∑ i, torusWave e (m + 2) (unwrap x) r * ⟪(c (σ', i)) ((c (σ, x_1 - x)) Ψ), (c (σ', i - x)) ((c (σ, x_1)) Ψ)⟫
  simp only [show ∀ j, torusWave e (m + 2) j 0 = 1 by simp [torusWave], one_smul, map_sum, map_smul]
  --> ⊢ ⟪∑ x, ∑ x_1, torusWave e (m + 2) (unwrap x_1) r • (c (σ', x)) ((c (σ, x_1)) Ψ), ∑ x, ∑ x_1, torusWave e (m + 2) (unwrap x_1) r • (c (σ', x)) ((c (σ, x_1)) Ψ)⟫ = …
  rw [sum_comm, inner_sum]
  --> ⊢ ∑ i, ⟪∑ y, ∑ x, torusWave e (m + 2) (unwrap y) r • (c (σ', x)) ((c (σ, y)) Ψ), ∑ x, torusWave e (m + 2) (unwrap i) r • (c (σ', x)) ((c (σ, i)) Ψ)⟫ = …
  refine .trans (sum_congr rfl fun k _ => ?_) sum_comm
  --> k : Momentum m;  x✝ : k ∈ univ
  --> ⊢ ⟪…, ∑ x, torusWave e (m + 2) (unwrap k) r • (c (σ', x)) ((c (σ, k)) Ψ)⟫ = ∑ y, ∑ i, torusWave e (m + 2) (unwrap y) r * ⟪(c (σ', i)) ((c (σ, k - y)) Ψ), (c (σ', i - y)) ((c (σ, k)) Ψ)⟫
  rw [sum_inner, ← sum_reflect k]
  --> ⊢ ∑ q, ⟪∑ x, torusWave e (m + 2) (unwrap (k - q)) r • (c (σ', x)) ((c (σ, k - q)) Ψ), …⟫ = …
  refine sum_congr rfl fun q _ => (sum_inner ..).trans (sum_congr rfl fun l _ => ?_)
  -- Momentum is conserved, and both electrons that are removed at `r` are slow.
  --> q : Momentum m;  x✝¹ : q ∈ univ;  l : Momentum m;  x✝ : l ∈ univ
  --> ⊢ ⟪… • (c (σ', l)) ((c (σ, k - q)) Ψ), …⟫ = torusWave e (m + 2) (unwrap q) r * ⟪(c (σ', l)) ((c (σ, k - q)) Ψ), (c (σ', l - q)) ((c (σ, k)) Ψ)⟫
  simp only [inner_sum, inner_smul_left, inner_smul_right, ← mul_assoc]
  --> ⊢ ∑ x, torusWave e (m + 2) (unwrap k) r * (starRingEnd ℂ) (torusWave e (m + 2) (unwrap (k - q)) r) * ⟪(c (σ', l)) ((c (σ, k - q)) Ψ), (c (σ', x)) ((c (σ, k)) Ψ)⟫ = …
  refine (Fintype.sum_eq_single (l - q) fun l' => not_imp_comm.1 fun ne => ?_).trans ?_
  --> l' : Momentum m
  --> ne : ¬torusWave e (m + 2) (unwrap k) r * (starRingEnd ℂ) (torusWave e (m + 2) (unwrap (k - q)) r) * ⟪(c (σ', l)) ((c (σ, k - q)) Ψ), (c (σ', l')) ((c (σ, k)) Ψ)⟫ = 0
  --> ⊢ l' = l - q
  · have eq : unwrap l' = unwrap l + unwrap (k - q) - unwrap k := funext fun n => by
      --> n : Fin 3  ⊢ unwrap l' n = (unwrap l + unwrap (k - q) - unwrap k) n
      obtain ⟨_, h⟩ := B.isHomogeneous.momentum n
      --> h : HasTotal c (fun i => ↑((planeWave i).2 n)) w✝ Ψ
      have := (car.hasTotal (car.hasTotal h _) _).eq_of_inner (car.hasTotal (car.hasTotal h _) _)
        (right_ne_zero_of_mul ne)
      --> this : w✝ - ↑((planeWave (σ, k - q)).2 n) - ↑((planeWave (σ', l)).2 n) = w✝ - ↑((planeWave (σ, k)).2 n) - ↑((planeWave (σ', l')).2 n)
      exact Int.cast_injective (α := ℝ) (by simp [planeWave] at this ⊢; /-> this : w✝ - ↑(unwrap (k - q) n) - ↑(unwrap l n) = w✝ - ↑(unwrap k n) - ↑(unwrap l' n)  ⊢ ↑(unwrap l' n) = ↑(unwrap l n) + ↑(unwrap (k - q) n) - ↑(unwrap k n) -/ linarith)
    rw [← wrapped_unwrap l', eq]; simp; /-> ⊢ l + (k - q) - k = l - q -/ ring
  --> ⊢ … * … = torusWave e (m + 2) (unwrap q) r * ⟪(c (σ', l)) ((c (σ, k - q)) Ψ), (c (σ', l - q)) ((c (σ, k)) Ψ)⟫
  obtain a | a := B.slow σ k; /-> a : (c (σ, k)) Ψ = 0 -/ · simp [a]
  --> a : ‖vector e k‖ ≤ R
  obtain b | b := B.slow σ (k - q)
  --> b : (c (σ, k - q)) Ψ = 0
  · simp [b]
  --> b : ‖vector e (k - q)‖ ≤ R
  rw [mul_comm _ (conj _), conj_torusWave_mul, ← B.sub _ _ a b, sub_sub_cancel]

/-- The kinetic energy per electron is at most that of the fastest mode. -/
theorem kinetic_le (total : ∑ σ, count σ = (m + 2) ^ 3) :
    cellVolume e * (invVolume e m * ∑ σ, ∑ k, ‖vector e k‖ ^ 2 / 2 * ‖c (σ, k) Ψ‖ ^ 2) ≤
      R ^ 2 / 2 := by
  have each (σ k) : ‖vector e k‖ ^ 2 / 2 * ‖c (σ, k) Ψ‖ ^ 2 ≤ R ^ 2 / 2 * ‖c (σ, k) Ψ‖ ^ 2 :=
    (B.slow σ k).elim (by simp +contextual) fun h => by grw [h]
  have number (σ) : ∑ k, ‖c (σ, k) Ψ‖ ^ 2 = count σ := by
    have := (B.isHomogeneous.spin σ).sum_norm_sq
    --> this : ∑ i, (if (planeWave i).1 = σ then 1 else 0) * ‖(c i) Ψ‖ ^ 2 = ↑(count σ) * ‖Ψ‖ ^ 2
    cases σ <;> simpa [Fintype.sum_prod_type, planeWave, B.isHomogeneous.norm]
  grw [invVolume, each]
  --> ⊢ cellVolume e * ((↑(m + 2) ^ 3 * cellVolume e)⁻¹ * ∑ σ, ∑ k, R ^ 2 / 2 * ‖(c (σ, k)) Ψ‖ ^ 2) ≤ R ^ 2 / 2
  simp only [← mul_sum, number, ← Nat.cast_sum, total, Nat.cast_pow]
  --> ⊢ cellVolume e * ((↑(m + 2) ^ 3 * cellVolume e)⁻¹ * (R ^ 2 / 2 * ↑(m + 2) ^ 3)) ≤ R ^ 2 / 2
  exact le_of_eq (by field)

variable [FiniteDimensional ℂ E]

/-- **The state is periodic**, and this is its hole. -/
theorem hasPeriodicState (total : ∑ σ, count σ = (m + 2) ^ 3) :
    HasPeriodicState e (m + 2) (count true)
      (cellVolume e * (invVolume e m * ∑ σ, ∑ k, ‖vector e k‖ ^ 2 / 2 * ‖c (σ, k) Ψ‖ ^ 2)) fun r =>
        ∑ q, cellVolume e * invVolume e m ^ 2 * pairSpectrum c used Ψ q *
          Real.cos (inner ℝ (vector e q) r) := by
  convert B.isHomogeneous.hasPeriodicState B.car he (n := m + 2) (by omega)
    (by simpa using total) using 1
  --> ⊢ cellVolume e * … = (∑ i, ‖(torusMomentum e (m + 2)) (planeWave i).2‖ ^ 2 / 2 * ‖(c i) Ψ‖ ^ 2) / ↑(m + 2) ^ 3
  · rw [Fintype.sum_prod_type, invVolume, ← mul_assoc, div_eq_inv_mul]
    --> ⊢ cellVolume e * (↑(m + 2) ^ 3 * cellVolume e)⁻¹ * … = (↑(m + 2) ^ 3)⁻¹ * ∑ x, ∑ y, ‖(torusMomentum e (m + 2)) (planeWave (x, y)).2‖ ^ 2 / 2 * ‖(c (x, y)) Ψ‖ ^ 2
    exact congrArg₂ _ (by field) rfl
  --> ⊢ (fun r => …) = fun r => cellVolume e * pairDensity e (m + 2) planeWave c Ψ r 0 - 1 / cellVolume e
  ext r
  --> r : Space
  --> ⊢ ∑ q, cellVolume e * invVolume e m ^ 2 * pairSpectrum c used Ψ q * Real.cos (inner ℝ (vector e q) r) = cellVolume e * pairDensity e (m + 2) planeWave c Ψ r 0 - 1 / cellVolume e
  simp only [B.pairDensity_eq he, B.mean_density, total, add_mul, sum_add_distrib, mul_assoc,
    ← mul_sum, Complex.norm_natCast]
  --> ⊢ cellVolume e * (invVolume e m ^ 2 * ∑ i, pairSpectrum c used Ψ i * Real.cos (inner ℝ (vector e i) r)) = cellVolume e * (invVolume e m ^ 2 * (∑ x, pairSpectrum c used Ψ x * Real.cos (inner ℝ (vector e x) r) + ∑ x, ↑(if x = 0 then (m + 2) ^ 3 else 0) ^ 2 * Real.cos (inner ℝ (vector e x) r))) - 1 / cellVolume e
  simp [vector, invVolume]; /-> ⊢ cellVolume e * (((cellVolume e)⁻¹ * ((↑m + 2) ^ 3)⁻¹) ^ 2 * ∑ i, pairSpectrum c used Ψ i * Real.cos (inner ℝ ((torusMomentum e (m + 2)) (unwrap i)) r)) = cellVolume e * (((cellVolume e)⁻¹ * ((↑m + 2) ^ 3)⁻¹) ^ 2 * (∑ x, pairSpectrum c used Ψ x * Real.cos (inner ℝ ((torusMomentum e (m + 2)) (unwrap x)) r) + ((↑m + 2) ^ 3) ^ 2)) - (cellVolume e)⁻¹ -/ field

/-- A bound on `boxEnergy` gives the periodic state that `not_isLowerBound_of_damped` needs. -/
theorem exists_state (total : ∑ σ, count σ = (m + 2) ^ 3) {u : ℝ}
    (le : boxEnergy c used Ψ (invVolume e m) (‖vector e ·‖ ^ 2 / 2) (boxPotential e m) ≤ u) :
    ∃ k h, HasPeriodicState e (m + 2) (count true) k h ∧ k ≤ R ^ 2 / 2 ∧
      k + (∫ r, h r / ‖r‖ * damping e m r) / 2 ≤ cellVolume e * u := by
  refine ⟨_, _, B.hasPeriodicState he total, B.kinetic_le he total, ?_⟩
  --> ⊢ cellVolume e * (invVolume e m * ∑ σ, ∑ k, ‖vector e k‖ ^ 2 / 2 * ‖(c (σ, k)) Ψ‖ ^ 2) + (∫ (r : Space), (∑ q, cellVolume e * invVolume e m ^ 2 * pairSpectrum c used Ψ q * Real.cos (inner ℝ (vector e q) r)) / ‖r‖ * damping e m r) / 2 ≤ cellVolume e * u
  grw [← le, integral_waves he _ fun q => q, boxEnergy, mul_add, add_le_add_iff_left]
  --> ⊢ (∑ i, boxPotential e m i * (cellVolume e * invVolume e m ^ 2 * pairSpectrum c used Ψ i)) / 2 ≤ cellVolume e * (invVolume e m ^ 2 / 2 * ∑ q, boxPotential e m q * pairSpectrum c used Ψ q)
  simp only [mul_sum, sum_div]
  --> ⊢ ∑ i, … / 2 ≤ ∑ i, cellVolume e * (invVolume e m ^ 2 / 2 * (boxPotential e m i * pairSpectrum c used Ψ i))
  exact sum_le_sum fun _ _ => le_of_eq (by ring)

end FitsBox

end Jellium.Boxes

end

end Jellium.Upper.Boxes.Spectrum

/-!
----------------------------------------------------------------------------------------------------
# Chapter 5. A vacuum under noise

Its density matrix obeys Poincaré's inequality (`Noise.spread_le`), and its square root correlates
two copies of the system (`Noise.commutator_le`). This chapter doesn't mention electrons.

* `Root.Bosons`: A bath of bosons
* `Root.Noise`: A vacuum under noise
-/

section Jellium.Upper.Root.Bosons

/-!
# A bath of bosons

We attach a boson for each index `q` to a space `F`. To keep the dimension finite, we count their
quanta modulo `K + 1`. They obey the canonical commutation relations on any vector that doesn't
reach `K` quanta.

The bosons record how a noise has excited the system `F`. Forgetting them leaves a mixed state.

## The folder

A wave function of both spins is the kernel of an operator on the states of one spin. Ours is the
square root of the density matrix of a Fermi sea under noise.

* `Noise` proves three inequalities for any vacuum under noise, and doesn't mention electrons.
* `Hops` and `State` show that they apply to the Fermi sea. `Pairs` and `Charges` deduce bounds on
  the two-body means of one spin.
* `Mirror` builds the state of both spins, and `Energy` bounds its energy in a box by the expression
  in `Formula`.
* `Bound` takes the infinite limit. `Slices` and `Main` evaluate the result.
-/

open Finset Jellium.Fock
open scoped ComplexInnerProductSpace

noncomputable section

namespace Jellium.Root

variable {ι F : Type*} [Fintype ι] [DecidableEq ι] [NormedAddCommGroup F] [InnerProductSpace ℂ F]
  {K : ℕ} (m : ι → Fin (K + 1)) (p q : ι)

variable (K) in
/-- One quantum of one boson. -/
def quantum : ι → Fin (K + 1) := Pi.single q 1

variable {m q} in
omit [Fintype ι] in
theorem val_add_quantum (h : m q ≠ .last K) :
    (m p + quantum K q p).1 = (m p).1 + if p = q then 1 else 0 := by
  by_cases e : p = q <;> simp [quantum, e, Fin.val_add_one, h]

/-- Every state is reached by adding one quantum at a time. -/
@[elab_as_elim] theorem quanta_induction {P : (ι → Fin (K + 1)) → Prop} (zero : P 0)
    (step : ∀ m q, m q ≠ .last K → P m → P (m + quantum K q)) : P m := by
  induction m using (measure fun m : ι → Fin (K + 1) => ∑ p, (m p).1).wf.induction with | _ m ih
  --> ih : ∀ (y : ι → Fin (K + 1)), WellFoundedRelation.rel y m → P y
  obtain rfl | ne := eq_or_ne m 0
  --> ih : ∀ (y : ι → Fin (K + 1)), WellFoundedRelation.rel y 0 → P y  ⊢ P 0
  exact zero
  --> ne : m ≠ 0
  obtain ⟨q, ne⟩ := Function.ne_iff.1 ne
  --> q : ι;  ne : m q ≠ 0 q
  obtain ⟨m, rfl⟩ := add_right_surjective (quantum K q) m
  --> ih : ∀ (y : ι → Fin (K + 1)), WellFoundedRelation.rel y ((fun x => x + quantum K q) m) → P y
  --> ne✝ : (fun x => x + quantum K q) m ≠ 0;  ne : (fun x => x + quantum K q) m q ≠ 0 q
  --> ⊢ P ((fun x => x + quantum K q) m)
  have low : m q ≠ .last K := fun h => by simp [quantum, h] at ne
  exact step m q low (ih m (show (_ : ℕ) < _ by simp [val_add_quantum _ low, sum_add_distrib]))

variable (ι F K) in
/-- A vector of `F` for each state of the bosons. -/
abbrev Bath := PiLp 2 fun _ : ι → Fin (K + 1) => F

variable (O : F →L[ℂ] F) (u : Bath ι F K)

/-- An operator that leaves the bosons alone. -/
def lift : Bath ι F K →L[ℂ] Bath ι F K :=
  (PiLp.continuousLinearEquiv 2 ℂ _).symm.toContinuousLinearMap ∘L .pi fun m => O ∘L PiLp.proj 2 _ m

/-- The annihilation operator of a boson. -/
def boson : Bath ι F K →L[ℂ] Bath ι F K :=
  (PiLp.continuousLinearEquiv 2 ℂ _).symm.toContinuousLinearMap ∘L
    .pi fun m => (√(m q + quantum K q q).1 : ℂ) • PiLp.proj 2 _ (m + quantum K q)

omit [Fintype ι] [DecidableEq ι] in
@[simp] theorem lift_apply : lift O u m = O (u m) := rfl

omit [Fintype ι] in
theorem boson_apply : boson q u m = (√(m q + quantum K q q).1 : ℂ) • u (m + quantum K q) := rfl

omit [Fintype ι] in
theorem boson_lift : boson q (lift O u) = lift O (boson q u) := by ext; /-> i✝ : ι → Fin (K + 1)  ⊢ ((boson q) ((lift O) u)).ofLp i✝ = ((lift O) ((boson q) u)).ofLp i✝ -/ simp [boson_apply]

omit [Fintype ι] in
theorem boson_comm : boson p (boson q u) = boson q (boson p u) := by
  obtain rfl | ne := eq_or_ne p q; /-> ⊢ (boson p) ((boson p) u) = (boson p) ((boson p) u) -/ rfl
  --> ne : p ≠ q
  ext m
  --> m : ι → Fin (K + 1)  ⊢ ((boson p) ((boson q) u)).ofLp m = ((boson q) ((boson p) u)).ofLp m
  simp [boson_apply, add_right_comm m, smul_smul, mul_comm, quantum, ne, ne.symm]

/-- No boson has the greatest number of quanta in this vector, so a creator doesn't wrap around. -/
def IsLow : Prop := ∀ m q, m q = .last K → u m = 0

/-- The vectors in which `P` is `x`, plus `w q` for each quantum of each boson `q`. -/
def balanced (P : F →L[ℂ] F) (w : ι → ℝ) (x : ℝ) : Submodule ℂ (Bath ι F K) where
  carrier := {u | ∀ m, P (u m) = ((x + ∑ q, w q * m q : ℝ) : ℂ) • u m}
  add_mem' h h' m := by simp only [PiLp.add_apply, map_add, h m, h' m, smul_add]
  zero_mem' := by simp
  smul_mem' z _ h m := by simp only [PiLp.smul_apply, map_smul, h m, smul_comm z]

variable [CompleteSpace F]

@[simp] theorem star_lift : star (lift O : Bath ι F K →L[ℂ] _) = lift (star O) :=
  .symm <| (ContinuousLinearMap.eq_adjoint_iff ..).2 <| by simp [PiLp.inner_apply, inner_star_apply]

theorem star_boson_apply :
    star (boson q : Bath ι F K →L[ℂ] _) u m = (√(m q) : ℂ) • u (m - quantum K q) := by
  suffices star (boson q : Bath ι F K →L[ℂ] _) u =
      .toLp 2 fun m => (√(m q) : ℂ) • u (m - quantum K q) by rw [this]
  --> ⊢ (star (boson q)) u = WithLp.toLp 2 fun m => ↑√↑↑(m q) • u.ofLp (m - quantum K q)
  refine ext_inner_left ℂ fun v => (inner_star_apply ..).2.trans ?_
  --> v : Bath ι F K  ⊢ ⟪(boson q) v, u⟫ = ⟪v, WithLp.toLp 2 fun m => ↑√↑↑(m q) • u.ofLp (m - quantum K q)⟫
  exact Fintype.sum_equiv (.addRight (quantum K q)) _ _
    (by simp [-Complex.coe_smul, boson_apply, inner_smul_left, inner_smul_right])

variable {u O} {P : F →L[ℂ] F} {w : ι → ℝ} {x y : ℝ}

/-- **The canonical commutation relations.** -/
theorem IsLow.boson_star (h : IsLow u) :
    boson p (star (boson q : Bath ι F K →L[ℂ] _) u) =
      star (boson q : Bath ι F K →L[ℂ] _) (boson p u) + if q = p then u else 0 := by
  ext m
  --> m : ι → Fin (K + 1)
  --> ⊢ ((boson p) ((star (boson q)) u)).ofLp m = ((star (boson q)) ((boson p) u) + if q = p then u else 0).ofLp m
  simp only [PiLp.add_apply, boson_apply, star_boson_apply, smul_smul, ← Complex.ofReal_mul]
  --> ⊢ ↑(√↑↑(m p + quantum K p p) * √↑↑((m + quantum K p) q)) • u.ofLp (m + quantum K p - quantum K q) = ↑(√↑↑(m q) * √↑↑((m - quantum K q) p + quantum K p p)) • u.ofLp (m - quantum K q + quantum K p) + (if q = p then u else 0).ofLp m
  obtain rfl | ne := eq_or_ne p q; swap
  --> ne : p ≠ q
  · simp [sub_add_eq_add_sub, mul_comm, quantum, ne, ne.symm]
  --> ⊢ ↑(√↑↑(m p + quantum K p p) * √↑↑((m + quantum K p) p)) • u.ofLp (m + quantum K p - quantum K p) = ↑(√↑↑(m p) * √↑↑((m - quantum K p) p + quantum K p p)) • u.ofLp (m - quantum K p + quantum K p) + (if p = p then u else 0).ofLp m
  by_cases top : m p = .last K
  --> top : m p = Fin.last K
  · simp [h m p top]
  --> top : ¬m p = Fin.last K
  simp only [Pi.add_apply, Pi.sub_apply, sub_add_cancel, Real.mul_self_sqrt (Nat.cast_nonneg _)]
  --> ⊢ ↑↑↑(m p + quantum K p p) • … = ↑↑↑(m p) • u.ofLp m + (if True then u else 0).ofLp m
  simp [val_add_quantum _ top, add_smul]

omit [CompleteSpace F] in
/-- The mean number of quanta of a boson. -/
theorem norm_boson_sq : ‖boson q u‖ ^ 2 = ∑ m : ι → Fin (K + 1), m q * ‖u m‖ ^ 2 := by
  rw [PiLp.norm_sq_eq_of_L2]
  --> ⊢ ∑ i, ‖((boson q) u).ofLp i‖ ^ 2 = ∑ m, ↑↑(m q) * ‖u.ofLp m‖ ^ 2
  exact Fintype.sum_equiv (.addRight (quantum K q)) _ _ (by simp [boson_apply, norm_smul, mul_pow])

variable (h : u ∈ balanced P w x)
include h

omit [DecidableEq ι] [CompleteSpace F] in
/-- An operator that raises `P` shifts the balance by as much. -/
theorem lift_mem (raises : Raises P y O) : lift O u ∈ balanced P w (x + y) :=
  fun m => (raises.apply (h m)).trans (by rw [add_right_comm]; /-> ⊢ ↑(x + y + ∑ q, w q * ↑↑(m q)) • O (u.ofLp m) = ↑(x + y + ∑ q, w q * ↑↑(m q)) • ((lift O) u).ofLp m -/ rfl)

omit [CompleteSpace F] in
/-- Removing a quantum shifts the balance by its weight. -/
theorem boson_mem : boson q u ∈ balanced P w (x + w q) := fun m => by
  --> ⊢ P (((boson q) u).ofLp m) = ↑(x + w q + ∑ q, w q * ↑↑(m q)) • ((boson q) u).ofLp m
  by_cases top : m q = .last K
  --> top : m q = Fin.last K
  · simp [boson_apply, quantum, top]
  --> top : ¬m q = Fin.last K
  rw [boson_apply, map_smul, h, smul_comm]
  --> ⊢ ↑(x + ∑ q_1, w q_1 * ↑↑((m + quantum K q) q_1)) • ↑√↑↑(m q + quantum K q q) • u.ofLp (m + quantum K q) = ↑(x + w q + ∑ q, w q * ↑↑(m q)) • ↑√↑↑(m q + quantum K q q) • u.ofLp (m + quantum K q)
  congr 2
  --> ⊢ x + ∑ q_1, w q_1 * ↑↑((m + quantum K q) q_1) = x + w q + ∑ q, w q * ↑↑(m q)
  simp [val_add_quantum _ top, mul_add, sum_add_distrib]
  --> ⊢ x + (∑ x, w x * ↑↑(m x) + w q) = x + w q + ∑ q, w q * ↑↑(m q)
  ring

theorem star_boson_mem : star (boson q : Bath ι F K →L[ℂ] _) u ∈ balanced P w (x - w q) := by
  refine (add_right_surjective (quantum K q)).forall.2 fun m => ?_
  --> m : ι → Fin (K + 1)
  --> ⊢ P (((star (boson q)) u).ofLp (m + quantum K q)) = ↑(x - w q + ∑ q_1, w q_1 * ↑↑((m + quantum K q) q_1)) • ((star (boson q)) u).ofLp (m + quantum K q)
  by_cases top : m q = .last K
  --> top : m q = Fin.last K
  · simp [star_boson_apply, quantum, top]
  --> top : ¬m q = Fin.last K
  rw [star_boson_apply, map_smul, h, smul_comm]
  --> ⊢ ↑(x + ∑ q_1, w q_1 * ↑↑((m + quantum K q - quantum K q) q_1)) • ↑√↑↑((m + quantum K q) q) • u.ofLp (m + quantum K q - quantum K q) = … • ↑√↑↑((m + quantum K q) q) • u.ofLp (m + quantum K q - quantum K q)
  congr 2
  --> ⊢ x + … = x - w q + …
  simp [val_add_quantum _ top, mul_add, sum_add_distrib]

end Jellium.Root

end

end Jellium.Upper.Root.Bosons

section Jellium.Upper.Root.Noise

/-!
# A vacuum under noise

Commuting operators `R q` excite a vacuum, and each excitation leaves a quantum in a bath. The joint
state `Φ` is the vacuum of commuting operators `A q`, whose curvature is at least 1. So it obeys
Poincaré's inequality (`Noise.spread_le`). The creators of the bosons give the score for the modular
inequality (`Noise.commutator_le`). Both are sharp if the `R q` are bosons themselves.

With `β q` for the bosons, `Φ` is proportional to `exp (∑ q, R q (β q)† / √(1 + n q)) Ω`. The system
alone then has a density matrix `ϱ`, and `root D.Φ` is `√ϱ`. We regard that as a state of two copies
of the system, on which an operator acts from the left or from the right. `Noise.commutator_le` and
`Noise.anticommutator_le` bound the correlation of the copies from both sides.
-/

open Finset Jellium.Fock
open scoped ComplexInnerProductSpace Nat

noncomputable section

namespace Jellium.Root

variable {ι F : Type*} [Fintype ι] [DecidableEq ι] [NormedAddCommGroup F] [InnerProductSpace ℂ F]
  [CompleteSpace F]

/-- The observable `P` is `x` in the vacuum, and `R q` raises it by `w q`. -/
structure IsCharge (R : ι → F →L[ℂ] F) (Ω : F) (P : F →L[ℂ] F) (w : ι → ℝ) (x : ℝ) : Prop where
  real : star P = P
  vacuum : P Ω = (x : ℂ) • Ω
  raises q : Raises P (w q) (R q)

variable (ι F) in
/-- Commuting operators `R q`, which raise `N` from its only ground state `Ω`. Their commutators
with their adjoints are at most those of bosons, times `n q`. -/
structure Noise where
  /-- The operators that create the excitations. -/
  R : ι → F →L[ℂ] F
  /-- The vacuum. -/
  Ω : F
  /-- The number of excitations, plus the constant `least`. -/
  N : F →L[ℂ] F
  least : ℝ
  /-- The mean number of quanta that `R q` would have, if it were a boson. -/
  n : ι → ℝ
  commute p q : Commute (R p) (R q)
  ne : Ω ≠ 0
  charge : IsCharge R Ω N 1 least
  /-- No other eigenvector of `N` lies as low as the vacuum. -/
  ground u x : x ≤ least → N u = (x : ℂ) • u → ∃ z : ℂ, z • Ω = u
  nonneg q : 0 ≤ n q
  /-- The matrix of operators `n q δ p q + [R p, (R q)†]` is positive semidefinite. -/
  curved (f : ι → F) :
    0 ≤ ∑ q, (n q * ‖f q‖ ^ 2 + ∑ p, ⟪f p, (R p * star (R q) - star (R q) * R p) (f q)⟫.re)

namespace Noise

variable (D : Noise ι F) (p q : ι)

/-! ### The joint state -/

/-- A number of quanta that we never reach, since `N` is bounded. -/
def top : ℕ := ⌈‖D.N‖ - D.least + 2⌉₊

/-- These operators commute, and annihilate the joint state. They are the derivatives in Poincaré's
inequality. -/
def A : Bath ι F D.top →L[ℂ] Bath ι F D.top := (√(1 + D.n q) : ℂ) • boson q - lift (D.R q)

omit [DecidableEq ι] in
theorem one_add_pos : 0 < 1 + D.n q := by linarith [D.nonneg q]

variable {D} {u : Bath ι F D.top} {P O : F →L[ℂ] F} {w : ι → ℝ} {x r : ℝ}

theorem A_apply : D.A q u = (√(1 + D.n q) : ℂ) • boson q u - lift (D.R q) u := rfl

theorem star_A_apply :
    star (D.A q) u =
      (√(1 + D.n q) : ℂ) • star (boson q : Bath ι F D.top →L[ℂ] _) u - lift (star (D.R q)) u := by
  refine ext_inner_left ℂ fun v => ?_
  --> v : Bath ι F D.top
  --> ⊢ ⟪v, (star (D.A q)) u⟫ = ⟪v, ↑√(1 + D.n q) • (star (boson q)) u - (lift (star (D.R q))) u⟫
  simp only [← star_lift, inner_star_apply, A_apply, inner_sub_left, inner_sub_right,
    inner_smul_left, inner_smul_right, Complex.conj_ofReal]

omit [DecidableEq ι] in
/-- If there is at most one more quantum than there are excitations, then no boson is full. -/
theorem isLow (h : u ∈ balanced D.N 1 x) (hx : D.least - 1 ≤ x) : IsLow u := fun m q top => by
  --> ⊢ u.ofLp m = 0
  have le := D.N.le_opNorm (u m)
  --> le : ‖D.N (u.ofLp m)‖ ≤ ‖D.N‖ * ‖u.ofLp m‖
  grw [h m, norm_smul, Complex.norm_real, ← Real.le_norm_self, ← hx,
    ← single_le_sum (by simp) (mem_univ q), top] at le
  --> le : (D.least - 1 + 1 q * ↑↑(Fin.last D.top)) * ‖u.ofLp m‖ ≤ ‖D.N‖ * ‖u.ofLp m‖
  have high : _ ≤ (D.top : ℝ) := Nat.le_ceil _
  --> high : ‖D.N‖ - D.least + 2 ≤ ↑D.top
  exact norm_le_zero_iff.1 (by simp at le; /-> le : (D.least - 1 + ↑D.top) * ‖u.ofLp m‖ ≤ ‖D.N‖ * ‖u.ofLp m‖  ⊢ ‖u.ofLp m‖ ≤ 0 -/ nlinarith [norm_nonneg (u m)])

/-- A vacuum of `A` obeys this recurrence. -/
theorem A_eq_zero_iff {m} (h : m q ≠ Fin.last D.top) :
    D.A q u m = 0 ↔
      u (m + quantum D.top q) = ((√(1 + D.n q) * √(m q + 1) : ℝ) : ℂ)⁻¹ • D.R q (u m) := by
  have := D.one_add_pos q
  --> this : 0 < 1 + D.n q
  rw [eq_inv_smul_iff₀ (Complex.ofReal_ne_zero.2 (by positivity))]
  --> ⊢ ((D.A q) u).ofLp m = 0 ↔ ↑(√(1 + D.n q) * √(↑↑(m q) + 1)) • u.ofLp (m + quantum D.top q) = (D.R q) (u.ofLp m)
  simp [A_apply, boson_apply, val_add_quantum _ h, sub_eq_zero, mul_smul]

/-- In a vacuum of `A`, the bath has recorded every change of a charge. -/
theorem mem_balanced (h : IsCharge D.R D.Ω P w x) (start : ∃ z : ℂ, z • D.Ω = u 0)
    (vacuum : ∀ m q, m q ≠ .last _ → D.A q u m = 0) : u ∈ balanced P w x := fun m => by
  --> ⊢ P (u.ofLp m) = ↑(x + ∑ q, w q * ↑↑(m q)) • u.ofLp m
  refine quanta_induction m ?_ fun m q low ih => ?_
  --> ⊢ P (u.ofLp 0) = ↑(x + ∑ q, w q * ↑↑(0 q)) • u.ofLp 0
  · obtain ⟨z, e⟩ := start
    --> z : ℂ;  e : z • D.Ω = u.ofLp 0
    rw [← e, map_smul, h.vacuum, smul_comm]
    --> ⊢ ↑x • z • D.Ω = ↑(x + ∑ q, w q * ↑↑(0 q)) • z • D.Ω
    simp
  --> q : ι;  low : m q ≠ Fin.last D.top;  ih : P (u.ofLp m) = ↑(x + ∑ q, w q * ↑↑(m q)) • u.ofLp m
  --> ⊢ P (u.ofLp (m + quantum D.top q)) = ↑(x + ∑ q_1, w q_1 * ↑↑((m + quantum D.top q) q_1)) • u.ofLp (m + quantum D.top q)
  rw [(A_eq_zero_iff q low).1 (vacuum m q low), map_smul, (h.raises q).apply ih, smul_comm]
  --> ⊢ ↑(x + ∑ q, w q * ↑↑(m q) + w q) • (↑(√(1 + D.n q) * √(↑↑(m q) + 1)))⁻¹ • (D.R q) (u.ofLp m) = … • (↑(√(1 + D.n q) * √(↑↑(m q) + 1)))⁻¹ • (D.R q) (u.ofLp m)
  congr 2
  --> ⊢ x + ∑ q, w q * ↑↑(m q) + w q = x + ∑ q_1, w q_1 * ↑↑((m + quantum D.top q) q_1)
  simp [val_add_quantum _ low, mul_add, sum_add_distrib, add_assoc]

variable (D)

/-- The exponential series solves the recurrence, and ends before the quanta wrap around. -/
theorem exists_vacuum : ∃ Φ, ‖Φ‖ = 1 ∧ (∀ q, D.A q Φ = 0) ∧ ∃ z ≠ (0 : ℂ), z • D.Ω = Φ 0 := by
  let word := MonoidHom.noncommPiCoprod (fun q => powersHom _ (D.R q))
    fun p q _ _ _ => (D.commute p q).pow_pow ..
  let size (m : ι → Fin (D.top + 1)) := ∏ q, ∏ j ∈ range (m q), √(1 + D.n q) * √(j + 1)
  let u : Bath ι F D.top := .toLp 2 fun m => (size m : ℂ)⁻¹ • word (fun q => .ofAdd (m q)) D.Ω
  have start : u 0 = D.Ω := by simp [u, size, ← Pi.one_def]
  have step (m q) (low : m q ≠ Fin.last _) : D.A q u m = 0 := by
    have words : (fun p => Multiplicative.ofAdd (m p + quantum D.top q p).1) =
        Pi.mulSingle q (.ofAdd 1) * fun p => .ofAdd (m p).1 := by
      ext p; /-> p : ι  ⊢ Multiplicative.toAdd (Multiplicative.ofAdd ↑(m p + quantum D.top q p)) = Multiplicative.toAdd ((… * …) p) -/ by_cases e : p = q <;> simp [val_add_quantum _ low, e, add_comm 1]
    have sizes : size (m + quantum D.top q) = size m * (√(1 + D.n q) * √(m q + 1)) := by
      rw [← Fintype.prod_ite_eq' q fun p => √(1 + D.n p) * √(m p + 1), ← prod_mul_distrib]
      --> ⊢ size (m + quantum D.top q) = ∏ x, (∏ j ∈ range ↑(m x), √(1 + D.n x) * √(↑j + 1)) * if x = q then √(1 + D.n x) * √(↑↑(m x) + 1) else 1
      refine prod_congr rfl fun p _ => ?_
      --> p : ι;  x✝ : p ∈ univ
      --> ⊢ ∏ j ∈ range ↑((m + quantum D.top q) p), √(1 + D.n p) * √(↑j + 1) = (∏ j ∈ range ↑(m p), √(1 + D.n p) * √(↑j + 1)) * if p = q then √(1 + D.n p) * √(↑↑(m p) + 1) else 1
      rw [Pi.add_apply, val_add_quantum _ low]
      --> ⊢ ∏ j ∈ range (↑(m p) + if p = q then 1 else 0), √(1 + D.n p) * √(↑j + 1) = …
      split <;> simp [prod_range_succ]
    have letter : word (Pi.mulSingle q (.ofAdd 1)) = D.R q :=
      (MonoidHom.noncommPiCoprod_mulSingle ..).trans (pow_one _)
    simp [A_eq_zero_iff q low, u, words, sizes, letter, mul_smul]
  -- Now normalise it.
  have ne : u ≠ 0 := fun h => D.ne (by simp [← start, h])
  have low := isLow (mem_balanced D.charge ⟨1, by simp [start]⟩ step) (by simp)
  --> low : IsLow u
  refine ⟨(‖u‖ : ℂ)⁻¹ • u, norm_smul_inv_norm ne, fun q => ?_, _, by simpa,
    congr((‖u‖ : ℂ)⁻¹ • $start.symm)⟩
  --> q : ι  ⊢ (D.A q) ((↑‖u‖)⁻¹ • u) = 0
  ext m
  --> m : ι → Fin (D.top + 1)  ⊢ ((D.A q) ((↑‖u‖)⁻¹ • u)).ofLp m = WithLp.ofLp 0 m
  by_cases top : m q = .last _
  --> top : m q = Fin.last D.top
  exacts [by simp [A_apply, boson_apply, quantum, top, low m q top], by simp [step m q top]]

/-- The joint state of the system and the bath. -/
def Φ : Bath ι F D.top := D.exists_vacuum.choose

@[simp] theorem norm_Φ : ‖D.Φ‖ = 1 := D.exists_vacuum.choose_spec.1

@[simp] theorem A_Φ : D.A q D.Φ = 0 := D.exists_vacuum.choose_spec.2.1 q

/-- On the joint state, creating an excitation is the same as removing a quantum of the bath. -/
theorem lift_R : lift (D.R q) D.Φ = (√(1 + D.n q) : ℂ) • boson q D.Φ :=
  (sub_eq_zero.1 (D.A_Φ q)).symm

variable {D}

theorem Φ_mem (h : IsCharge D.R D.Ω P w x) : D.Φ ∈ balanced P w x :=
  mem_balanced h (D.exists_vacuum.choose_spec.2.2.imp fun _ h => h.2) (by simp)

/-- `Φ` is the only vacuum of `A` that has at least as many quanta as excitations. -/
theorem exists_eq_smul (h : u ∈ balanced D.N 1 x) (hx : x ≤ D.least) (vacuum : ∀ q, D.A q u = 0) :
    ∃ z : ℂ, z • D.Φ = u := by
  obtain ⟨a, ne, start⟩ := D.exists_vacuum.choose_spec.2.2
  --> a : ℂ;  ne : a ≠ 0;  start : a • D.Ω = ⋯.choose.ofLp 0
  obtain ⟨b, e⟩ := D.ground (u 0) x hx (by simpa using h 0)
  --> b : ℂ;  e : b • D.Ω = u.ofLp 0
  refine ⟨b / a, PiLp.ext fun m => quanta_induction m ?_ fun m q low ih => ?_⟩
  --> m : ι → Fin (D.top + 1)  ⊢ ((b / a) • D.Φ).ofLp 0 = u.ofLp 0
  · simp [Φ, ← start, smul_smul, ne, e]
  --> m✝ m : ι → Fin (D.top + 1);  q : ι;  low : m q ≠ Fin.last D.top
  --> ih : ((b / a) • D.Φ).ofLp m = u.ofLp m
  --> ⊢ ((b / a) • D.Φ).ofLp (m + quantum D.top q) = u.ofLp (m + quantum D.top q)
  rw [(A_eq_zero_iff q low).1 (by simp), ih, ← (A_eq_zero_iff q low).1 (by simp [vacuum])]

/-- **The curvature is at least 1.** That is, the matrix of the commutators `[A p, (A q)†]` is at
least the identity. -/
theorem le_curvature {f : ι → Bath ι F D.top} (low : ∀ q, IsLow (f q)) :
    ∑ q, ‖f q‖ ^ 2 + ∑ q, ∑ p, ⟪D.A q (f p), D.A p (f q)⟫.re ≤ ‖∑ q, star (D.A q) (f q)‖ ^ 2 := by
  -- The bosons contribute `1 + n q` to the commutator, and the `R q` take away at most `n q`.
  have commutator (p q) : D.A p (star (D.A q) (f q)) =
      star (D.A q) (D.A p (f q)) + (if q = p then ((1 + D.n q : ℝ) : ℂ) • f q else 0) +
        lift (D.R p * star (D.R q) - star (D.R q) * D.R p) (f q) := by
    rw [← Real.mul_self_sqrt (D.one_add_pos q).le]
    --> ⊢ (D.A p) ((star (D.A q)) (f q)) = ((star (D.A q)) ((D.A p) (f q)) + if q = p then ↑(√(1 + D.n q) * √(1 + D.n q)) • f q else 0) + …
    simp only [A_apply, star_A_apply, map_sub, map_smul, boson_lift, (low q).boson_star]
    ext m
    --> m : ι → Fin (D.top + 1)  ⊢ (long)
    by_cases e : q = p <;> simp [-Complex.coe_smul, e, star_boson_apply] <;> module
  have curved := sum_nonneg (s := univ) fun m _ => D.curved (f · m)
  --> curved : 0 ≤ ∑ i, ∑ q, (D.n q * ‖(f q).ofLp i‖ ^ 2 + ∑ p, ⟪(f p).ofLp i, (D.R p * star (D.R q) - star (D.R q) * D.R p) ((f q).ofLp i)⟫.re)
  rw [sum_comm] at curved
  --> curved : 0 ≤ ∑ y, ∑ x, (D.n y * ‖(f y).ofLp x‖ ^ 2 + ∑ p, ⟪(f p).ofLp x, (D.R p * star (D.R y) - star (D.R y) * D.R p) ((f y).ofLp x)⟫.re)
  refine sub_nonneg.1 (curved.trans_eq ?_)
  --> ⊢ ∑ y, ∑ x, (D.n y * ‖(f y).ofLp x‖ ^ 2 + ∑ p, ⟪(f p).ofLp x, (D.R p * star (D.R y) - star (D.R y) * D.R p) ((f y).ofLp x)⟫.re) = ‖∑ q, (star (D.A q)) (f q)‖ ^ 2 - (∑ q, ‖f q‖ ^ 2 + …)
  rw [norm_sq_eq_re, inner_sum, Complex.re_sum, ← sum_add_distrib, ← sum_sub_distrib]
  --> ⊢ … = ∑ x, (⟪∑ q, (star (D.A q)) (f q), (star (D.A x)) (f x)⟫.re - (‖f x‖ ^ 2 + ∑ p, ⟪(D.A x) (f p), (D.A p) (f x)⟫.re))
  refine sum_congr rfl fun q _ => ?_
  --> q : ι;  x✝ : q ∈ univ
  --> ⊢ ∑ x, (D.n q * ‖(f q).ofLp x‖ ^ 2 + ∑ p, ⟪(f p).ofLp x, (D.R p * star (D.R q) - star (D.R q) * D.R p) ((f q).ofLp x)⟫.re) = ⟪∑ q, (star (D.A q)) (f q), (star (D.A q)) (f q)⟫.re - (‖f q‖ ^ 2 + ∑ p, ⟪(D.A q) (f p), (D.A p) (f q)⟫.re)
  simp only [sum_inner, (inner_star_apply ..).1, commutator]
  --> ⊢ ∑ x, (D.n q * ‖(f q).ofLp x‖ ^ 2 + ∑ x_1, ⟪(f x_1).ofLp x, (D.R x_1 * star (D.R q) - star (D.R q) * D.R x_1) ((f q).ofLp x)⟫.re) = (∑ x, ⟪f x, ((star (D.A q)) ((D.A x) (f q)) + if q = x then ↑(1 + D.n q) • f q else 0) + (lift (D.R x * star (D.R q) - star (D.R q) * D.R x)) (f q)⟫).re - …
  simp only [inner_star_apply, inner_add_right, sum_add_distrib, apply_ite (inner ℂ _),
    inner_zero_right, Fintype.sum_ite_eq, inner_smul_right]
  --> ⊢ ∑ x, D.n q * ‖(f q).ofLp x‖ ^ 2 + ∑ x, … = (∑ x, ⟪(D.A q) (f x), (D.A x) (f q)⟫ + ↑(1 + D.n q) * ⟪f q, f q⟫ + ∑ x, ⟪f x, …⟫).re - …
  simp only [Complex.add_re, Complex.re_ofReal_mul, ← norm_sq_eq_re, ← mul_sum,
    ← PiLp.norm_sq_eq_of_L2, PiLp.inner_apply (f _), Complex.re_sum, lift_apply]
  --> ⊢ D.n q * ‖f q‖ ^ 2 + … = ∑ i, ⟪(D.A q) (f i), (D.A i) (f q)⟫.re + (1 + D.n q) * ‖f q‖ ^ 2 + ∑ x, ∑ i, ⟪(f x).ofLp i, … ((f q).ofLp i)⟫.re - …
  rw [sum_comm]; /-> ⊢ D.n q * ‖f q‖ ^ 2 + ∑ y, ∑ x, ⟪(f y).ofLp x, (D.R y * star (D.R q) - star (D.R q) * D.R y) ((f q).ofLp x)⟫.re = … -/ ring

variable [FiniteDimensional ℂ F] (D)

/-! ### The square root of the density matrix -/

/-- An operator on the first copy, applied to the square root of the density matrix. -/
def act : (F →L[ℂ] F) →ₗ[ℂ] Doubled F := vec.1 ∘ₗ .mulRight ℂ (root D.Φ)

theorem act_apply (O) : D.act O = vec (O * root D.Φ) := rfl

theorem norm_act (O) : ‖D.act O‖ ^ 2 = ‖lift O D.Φ‖ ^ 2 :=
  (norm_root ..).trans (PiLp.norm_sq_eq_of_L2 _ (lift O D.Φ)).symm

@[simp] theorem norm_act_one : ‖D.act 1‖ = 1 :=
  ((sq_eq_sq₀ (norm_nonneg _) (norm_nonneg _)).1 (D.norm_act 1)).trans D.norm_Φ

/-- The mean of an operator. -/
def mean : (F →L[ℂ] F) →ₗ[ℂ] ℂ := innerₛₗ ℂ (D.act 1) ∘ₗ D.act

theorem inner_act (O P) : ⟪D.act O, D.act P⟫ = D.mean (star O * P) :=
  (inner_vec_left ..).trans rfl

theorem mean_eq (O) : D.mean O = ⟪D.Φ, lift O D.Φ⟫ := inner_root 1 O D.Φ

/-- The variance of an operator. -/
def spread (O : F →L[ℂ] F) : ℝ := variance (D.act 1) (D.act O)

theorem spread_eq (O) : D.spread O = ‖D.act O‖ ^ 2 - ‖D.mean O‖ ^ 2 := variance_eq D.norm_act_one _

variable {D}

omit [FiniteDimensional ℂ F] in
/-- The density matrix commutes with every charge. -/
theorem conserves (h : IsCharge D.R D.Ω P w x) : Raises P 0 (root D.Φ) :=
  raises_root h.real (Φ_mem h)

/-- An operator that changes a charge has no mean. -/
theorem mean_eq_zero (h : IsCharge D.R D.Ω P w x) (raises : Raises P r O) (ne : r ≠ 0) :
    D.mean O = 0 :=
  (conserves h).inner_eq_zero (raises.mul (conserves h)) h.real (by grind)

/-- A charge that never changes stays sharp. -/
theorem act_eq_smul (h : IsCharge D.R D.Ω P 0 x) : D.act P = (x : ℂ) • D.act 1 := by
  have zero : lift (P - (x : ℂ) • 1) D.Φ = 0 := by ext m; /-> m : ι → Fin (D.top + 1)  ⊢ ((lift (P - ↑x • 1)) D.Φ).ofLp m = WithLp.ofLp 0 m -/ simp [Φ_mem h m]
  simpa [sub_eq_zero] using (D.norm_act _).trans congr(‖$zero‖ ^ 2)

/-- The bosons count the excitations. -/
theorem mean_charge (h : IsCharge D.R D.Ω P w x) :
    (D.mean P).re = x + ∑ q, w q * (‖D.act (D.R q)‖ ^ 2 / (1 + D.n q)) := by
  simp only [norm_act, lift_R, norm_ofReal_smul_sq, Real.sq_sqrt (D.one_add_pos _).le,
    mul_div_cancel_left₀ _ (D.one_add_pos _).ne']
  --> ⊢ (D.mean P).re = x + ∑ x, w x * ‖(boson x) D.Φ‖ ^ 2
  simp only [norm_boson_sq, mean_eq, PiLp.inner_apply, lift_apply, Φ_mem h _, inner_smul_right,
    Complex.re_sum, Complex.re_ofReal_mul, ← norm_sq_eq_re, add_mul, sum_add_distrib, sum_mul]
  --> ⊢ ∑ x_1, x * ‖D.Φ.ofLp x_1‖ ^ 2 + ∑ x, ∑ i, w i * ↑↑(x i) * ‖D.Φ.ofLp x‖ ^ 2 = x + ∑ x, w x * ∑ x_1, ↑↑(x_1 x) * ‖D.Φ.ofLp x_1‖ ^ 2
  rw [sum_comm, ← mul_sum, ← PiLp.norm_sq_eq_of_L2]
  --> ⊢ x * ‖D.Φ‖ ^ 2 + ∑ y, ∑ x, w y * ↑↑(x y) * ‖D.Φ.ofLp x‖ ^ 2 = …
  simp [mul_sum, mul_assoc]

/-! ### The three inequalities -/

/-- **Poincaré's inequality**, for an operator that creates no excitations, and removes at most one.
Its commutators with the `R q` bound its variance. -/
theorem spread_le (h : Raises D.N x O) (hx : x ∈ Set.Icc (-1) 0) :
    D.spread O ≤ ∑ q, ‖D.act (O * D.R q - D.R q * O)‖ ^ 2 := by
  have down {u y} (h : u ∈ balanced D.N 1 y) (q) : D.A q u ∈ balanced D.N 1 (y + 1) :=
    sub_mem (Submodule.smul_mem _ _ (boson_mem q h)) (lift_mem h (D.charge.raises q))
  rw [spread_eq, norm_act, mean_eq, ← variance_eq D.norm_Φ, ← one_mul (variance ..)]
  --> ⊢ 1 * variance D.Φ ((lift O) D.Φ) ≤ ∑ q, ‖D.act (O * D.R q - D.R q * O)‖ ^ 2
  refine (le_gradient_of_laplacian (A := D.A)
    (S := balanced D.N 1 (D.least + x) ⊓ (innerₛₗ ℂ D.Φ).ker)
    zero_le_one (fun v mem => ?_) (fun v mem q => ⟨?_, by simp [inner_star_apply]⟩)
    (fun v mem zero => ?_) ⟨sub_mem (lift_mem (Φ_mem D.charge) h) ?_, by
      --> ⊢ (lift O) D.Φ - ⟪D.Φ, (lift O) D.Φ⟫ • D.Φ ∈ ↑((innerₛₗ ℂ) D.Φ).ker
      simp [inner_sub_right, inner_smul_right]⟩).trans_eq (sum_congr rfl fun q _ => ?_)
  -- The derivatives commute, so Bochner's last term is a sum of squares.
  --> v : Bath ι F D.top;  mem : v ∈ balanced D.N 1 (D.least + x) ⊓ ((innerₛₗ ℂ) D.Φ).ker
  --> ⊢ 1 * ∑ p, ‖(D.A p) v‖ ^ 2 ≤ ‖∑ p, (star (D.A p)) ((D.A p) v)‖ ^ 2
  · grw [← le_curvature fun q => isLow (down mem.1 q) (by linarith [hx.1]), one_mul,
      le_add_iff_nonneg_right]
    --> ⊢ 0 ≤ ∑ q, ∑ p, ⟪(D.A q) ((D.A p) v), (D.A p) ((D.A q) v)⟫.re
    refine sum_nonneg fun q _ => sum_nonneg fun p _ => ?_
    --> q : ι;  x✝¹ : q ∈ univ;  p : ι;  x✝ : p ∈ univ  ⊢ 0 ≤ ⟪(D.A q) ((D.A p) v), (D.A p) ((D.A q) v)⟫.re
    suffices D.A q (D.A p v) = D.A p (D.A q v) by rw [this, ← norm_sq_eq_re]; /-> this : (D.A q) ((D.A p) v) = (D.A p) ((D.A q) v)  ⊢ 0 ≤ ‖(D.A p) ((D.A q) v)‖ ^ 2 -/ positivity
    simp only [A_apply, map_sub, map_smul, boson_lift, boson_comm p q,
      show lift (D.R p) (lift (D.R q) v) = lift (D.R q) (lift (D.R p) v) from
        congr(lift $(D.commute p q) v)]
    --> ⊢ ↑√(1 + D.n p) • (↑√(1 + D.n q) • (boson q) ((boson p) v) - (lift (D.R q)) ((boson p) v)) - (↑√(1 + D.n q) • (lift (D.R p)) ((boson q) v) - (lift (D.R q)) ((lift (D.R p)) v)) = ↑√(1 + D.n q) • (↑√(1 + D.n p) • (boson q) ((boson p) v) - (lift (D.R p)) ((boson q) v)) - (↑√(1 + D.n p) • (lift (D.R q)) ((boson p) v) - (lift (D.R q)) ((lift (D.R p)) v))
    module
  -- The other hypotheses concern the balance of quanta and excitations.
  --> v : Bath ι F D.top;  mem : v ∈ balanced D.N 1 (D.least + x) ⊓ ((innerₛₗ ℂ) D.Φ).ker;  q : ι
  --> ⊢ (star (D.A q)) ((D.A q) v) ∈ ↑(balanced D.N 1 (D.least + x))
  · rw [star_A_apply, ← add_sub_cancel_right (D.least + x) 1]
    --> ⊢ ↑√(1 + D.n q) • (star (boson q)) ((D.A q) v) - (lift (star (D.R q))) ((D.A q) v) ∈ ↑(balanced D.N 1 (D.least + x + 1 - 1))
    exact sub_mem (Submodule.smul_mem _ _ (star_boson_mem q (down mem.1 q)))
      (lift_mem (down mem.1 q) ((D.charge.raises q).star D.charge.real))
  --> v : Bath ι F D.top;  mem : v ∈ balanced D.N 1 (D.least + x) ⊓ ((innerₛₗ ℂ) D.Φ).ker
  --> zero : ∀ (p : ι), (D.A p) v = 0  ⊢ v = 0
  · obtain ⟨z, rfl⟩ := exists_eq_smul mem.1 (by linarith [hx.2]) zero
    --> z : ℂ;  mem : z • D.Φ ∈ balanced D.N 1 (D.least + x) ⊓ ((innerₛₗ ℂ) D.Φ).ker
    --> zero : ∀ (p : ι), (D.A p) (z • D.Φ) = 0  ⊢ z • D.Φ = 0
    simp [show z = 0 by simpa using mem.2]
  --> ⊢ ⟪D.Φ, (lift O) D.Φ⟫ • D.Φ ∈ balanced D.N 1 (D.least + x)
  · obtain rfl | ne := eq_or_ne x 0
    --> h : Raises D.N 0 O;  hx : 0 ∈ Set.Icc (-1) 0
    --> ⊢ ⟪D.Φ, (lift O) D.Φ⟫ • D.Φ ∈ balanced D.N 1 (D.least + 0)
    exacts [Submodule.smul_mem _ _ (by simpa using Φ_mem D.charge),
      by simp [← mean_eq, mean_eq_zero D.charge h ne]]
  --> q : ι;  x✝ : q ∈ univ
  --> ⊢ ‖(D.A q) ((lift O) D.Φ - ⟪D.Φ, (lift O) D.Φ⟫ • D.Φ)‖ ^ 2 = ‖D.act (O * D.R q - D.R q * O)‖ ^ 2
  · rw [norm_act, map_sub, map_smul, A_Φ, smul_zero, sub_zero, A_apply, boson_lift, ← map_smul,
      ← lift_R]
    --> ⊢ ‖(lift O) ((lift (D.R q)) D.Φ) - (lift (D.R q)) ((lift O) D.Φ)‖ ^ 2 = ‖(lift (O * D.R q - D.R q * O)) D.Φ‖ ^ 2
    rfl

/-- **The two copies are correlated.** This bounds the skew information of Wigner and Yanase. The
parameter `r` is free, and we shall take `√(n q)`. -/
theorem commutator_le (hr : 0 ≤ r) :
    ‖vec (D.R q * root D.Φ - root D.Φ * D.R q)‖ ^ 2 ≤
      (1 - (3 * r - r ^ 3)) * ‖D.act (D.R q)‖ ^ 2 + ‖D.act (star (D.R q))‖ ^ 2 +
        r ^ 3 * (1 + D.n q) := by
  -- `R q` acts on `Φ` as a boson does, which we can move to the bra. So the state with one more
  -- quantum is a score.
  let more := star (boson q : Bath ι F D.top →L[ℂ] _) D.Φ
  have size : ‖more‖ ^ 2 = ‖boson q D.Φ‖ ^ 2 + 1 := by
    rw [norm_sq_eq_re, norm_sq_eq_re, (inner_star_apply ..).1,
      (isLow (Φ_mem D.charge) (by simp)).boson_star]
    --> ⊢ ⟪D.Φ, (star (boson q)) ((boson q) D.Φ) + if q = q then D.Φ else 0⟫.re = ⟪(boson q) D.Φ, (boson q) D.Φ⟫.re + 1
    simp [inner_star_apply]
  have modular := le_inner_root (A := D.R q) (Φ := D.Φ) (score := (√(1 + D.n q) : ℂ) • more) hr
    fun X => show ⟪D.Φ, lift X (lift (D.R q) D.Φ)⟫ = ⟪_ • more, lift X D.Φ⟫ by
      simp [-Complex.coe_smul, lift_R, more, inner_star_apply, boson_lift, mul_comm]
  --> modular : 3 * r * ‖vec (D.R q * root D.Φ)‖ ^ 2 ≤ 2 * ⟪vec (D.R q * root D.Φ), vec (root D.Φ * D.R q)⟫.re + r ^ 3 * ‖↑√(1 + D.n q) • more‖ ^ 2
  rw [norm_ofReal_smul_sq, size, mul_add, ← norm_ofReal_smul_sq, ← lift_R, ← norm_act,
    Real.sq_sqrt (D.one_add_pos q).le] at modular
  --> modular : … ≤ … + r ^ 3 * (‖D.act (D.R q)‖ ^ 2 + (1 + D.n q) * 1)
  rw [map_sub, norm_sub_sq (𝕜 := ℂ), ← norm_vec_star (root D.Φ * _), star_mul, star_root]
  --> ⊢ ‖vec (D.R q * root D.Φ)‖ ^ 2 - 2 * RCLike.re ⟪vec (D.R q * root D.Φ), vec (root D.Φ * D.R q)⟫ + ‖vec (star (D.R q) * root D.Φ)‖ ^ 2 ≤ …
  simp only [act_apply, RCLike.re_to_complex] at modular ⊢
  --> modular : … ≤ … + r ^ 3 * (‖vec (D.R q * root D.Φ)‖ ^ 2 + (1 + D.n q) * 1)
  --> ⊢ ‖vec (D.R q * root D.Φ)‖ ^ 2 - 2 * ….re + ‖vec (star (D.R q) * root D.Φ)‖ ^ 2 ≤ (1 - (3 * r - r ^ 3)) * ‖vec (D.R q * root D.Φ)‖ ^ 2 + ‖vec (star (D.R q) * root D.Φ)‖ ^ 2 + r ^ 3 * (1 + D.n q)
  linarith

/-- **The two copies are not too correlated.** We may write the square of an operator as any sum of
symmetric products, and charge one factor of each to either copy. -/
theorem anticommutator_le {κ T : Type*} [Fintype κ] [Fintype T] (O : κ → F →L[ℂ] F)
    (a b : T → κ → ℝ) (split : ∀ i j, ∑ t, (a t i * b t j + a t j * b t i) = 2) :
    variance (D.act 1) (vec ((∑ i, O i) * root D.Φ + root D.Φ * ∑ i, O i)) ≤
      D.spread (∑ i, O i) + D.spread (star (∑ i, O i)) +
        ∑ t, (D.spread (∑ i, (a t i : ℂ) • O i) + D.spread (star (∑ i, (b t i : ℂ) • O i))) := by
  -- Subtract the mean of an operator, and let it act on either copy.
  let left := D.act - D.mean.smulRight (D.act 1)
  let right := vec.1 ∘ₗ .mulLeft ℂ (root D.Φ) - D.mean.smulRight (D.act 1)
  have centred (X) : left X = vec ((X - D.mean X • 1) * root D.Φ) ∧
      right X = vec (root D.Φ * (X - D.mean X • 1)) := by
    simp [left, right, act_apply, sub_mul, mul_sub]
  have mean (X) : ⟪D.act 1, vec (root D.Φ * X)⟫ = D.mean X := by
    simp only [Noise.mean, LinearMap.comp_apply, innerₛₗ_apply_apply, act_apply, one_mul]
    --> ⊢ ⟪vec (root D.Φ), vec (root D.Φ * X)⟫ = ⟪vec (root D.Φ), vec (X * root D.Φ)⟫
    simpa using (inner_vec_left (root D.Φ) (root D.Φ) X).symm.trans (inner_vec_right ..)
  have mirror (X) : ‖right X‖ ^ 2 = D.spread (star X) := by
    rw [show ‖right X‖ ^ 2 = variance (D.act 1) (vec (root D.Φ * X)) by rw [variance, mean]; /-> ⊢ ‖right X‖ ^ 2 = ‖vec (root D.Φ * X) - D.mean X • D.act 1‖ ^ 2 -/ rfl,
      variance_eq D.norm_act_one, spread_eq, ← norm_vec_star, act_apply, ← inner_vec_star,
      norm_inner_symm]
    --> ⊢ ‖vec (star (root D.Φ * X))‖ ^ 2 - ‖⟪vec (star (1 * root D.Φ)), vec (star (root D.Φ * X))⟫‖ ^ 2 = ‖D.act (star X)‖ ^ 2 - ‖D.mean (star X)‖ ^ 2
    simp [Noise.mean, act_apply]
  -- The correlation between the copies is symmetric.
  let K (X Y) := ⟪left X, right Y⟫.re
  have swap (X Y) : K X Y = K Y X := by
    refine .trans ?_ (inner_re_symm (𝕜 := ℂ) ..)
    --> ⊢ K X Y = RCLike.re ⟪right X, left Y⟫
    simp only [K, centred]
    --> ⊢ ⟪vec ((X - D.mean X • 1) * root D.Φ), vec (root D.Φ * (Y - D.mean Y • 1))⟫.re = RCLike.re ⟪vec (root D.Φ * (X - D.mean X • 1)), vec ((Y - D.mean Y • 1) * root D.Φ)⟫
    rw [inner_vec_right, inner_vec_left, star_root, mul_assoc]
    --> ⊢ ⟪vec (X - D.mean X • 1), vec (root D.Φ * ((Y - D.mean Y • 1) * root D.Φ))⟫.re = RCLike.re ⟪vec (X - D.mean X • 1), vec (root D.Φ * ((Y - D.mean Y • 1) * root D.Φ))⟫
    rfl
  have expand (x y : κ → ℝ) :
      K (∑ i, (x i : ℂ) • O i) (∑ i, (y i : ℂ) • O i) = ∑ i, ∑ j, x j * y i * K (O j) (O i) := by
    simp only [K, map_sum, map_smul, inner_sum, sum_inner, inner_smul_left, inner_smul_right,
      Complex.conj_ofReal, Complex.re_sum, Complex.re_ofReal_mul, mul_sum]
    --> ⊢ ∑ x_1, ∑ x_2, y x_1 * (x x_2 * ⟪left (O x_2), right (O x_1)⟫.re) = ∑ x_1, ∑ x_2, x x_2 * y x_1 * ⟪left (O x_2), right (O x_1)⟫.re
    congr! 2; /-> x✝¹ : κ;  a✝¹ : x✝¹ ∈ univ;  x✝ : κ;  a✝ : x✝ ∈ univ  ⊢ y x✝¹ * (x x✝ * ⟪left (O x✝), right (O x✝¹)⟫.re) = x x✝ * y x✝¹ * ⟪left (O x✝), right (O x✝¹)⟫.re -/ ring
  -- Apply the Cauchy-Schwarz inequality to each of the products.
  have schwarz (X Y) : K X Y + K Y X ≤ D.spread X + D.spread (star Y) := by
    have : 0 ≤ D.spread X - 2 * K X Y + _ :=
      (sq_nonneg _).trans_eq (norm_sub_sq (𝕜 := ℂ) (left X) (right Y))
    --> this : 0 ≤ D.spread X - 2 * K X Y + ‖right Y‖ ^ 2
    linarith [swap X Y, mirror Y]
  grw [← sum_le_sum fun _ _ => schwarz .., ← mirror, variance, map_add, inner_add_right, mean,
    add_smul, ← sub_add_sub_comm, add_right_comm]
  --> ⊢ ‖vec ((∑ i, O i) * root D.Φ) - ⟪D.act 1, vec ((∑ i, O i) * root D.Φ)⟫ • D.act 1 + (vec (root D.Φ * ∑ i, O i) - D.mean (∑ i, O i) • D.act 1)‖ ^ 2 ≤ D.spread (∑ i, O i) + ∑ i, (K (∑ i_1, ↑(a i i_1) • O i_1) (∑ i_1, ↑(b i i_1) • O i_1) + K (∑ i_1, ↑(b i i_1) • O i_1) (∑ i_1, ↑(a i i_1) • O i_1)) + ‖right (∑ i, O i)‖ ^ 2
  refine (norm_add_sq (𝕜 := ℂ) (left _) (right _)).trans_le (le_of_eq congr(_ + $(?_) + _))
  --> ⊢ 2 * RCLike.re ⟪left (∑ i, O i), right (∑ i, O i)⟫ = …
  simp only [expand, ← sum_add_distrib, ← add_mul, mul_comm (b _ _)]
  --> ⊢ … = ∑ x, ∑ x_1, ∑ x_2, (a x x_2 * b x x_1 + a x x_1 * b x x_2) * K (O x_2) (O x_1)
  rw [← sum_comm_cycle]
  --> ⊢ … = ∑ x, ∑ y, ∑ z, (a z y * b z x + a z x * b z y) * K (O y) (O x)
  simp only [← sum_mul, split, K, map_sum, inner_sum, sum_inner, mul_sum, RCLike.re_to_complex]

end Noise

/-- **Cauchy's matrix is a sum of squares**, since it is the Gram matrix of some exponentials. -/
theorem exists_cauchy_factors {κ : Type*} [Fintype κ] {r : κ → ℝ} (pos : ∀ i, 0 < r i) :
    ∃ (n : ℕ) (u : Fin n → κ → ℝ), ∀ i j, ∑ t, u t i * u t j = 2 / (r i + r j) := by
  suffices (Matrix.of fun i j => 2 / (r i + r j)).PosSemidef by
    --> this : (Matrix.of fun i j => 2 / (r i + r j)).PosSemidef
    obtain ⟨n, u, h⟩ := Matrix.posSemidef_iff_eq_sum_vecMulVec.1 this
    --> n : ℕ;  u : Fin n → κ → ℝ
    --> h : (Matrix.of fun i j => 2 / (r i + r j)) = ∑ i, Matrix.vecMulVec (u i) (star (u i))
    exact ⟨n, u, fun i j => by simpa [Matrix.sum_apply, Matrix.vecMulVec] using congr($h.symm i j)⟩
  refine .of_dotProduct_mulVec_nonneg (by ext; simp [add_comm]) fun x => ?_
  --> x : κ → ℝ  ⊢ 0 ≤ star x ⬝ᵥ (Matrix.of fun i j => 2 / (r i + r j)).mulVec x
  have neg (p : κ × κ) := neg_neg_of_pos (add_pos (pos p.1) (pos p.2))
  --> neg : ∀ (p : κ × κ), -(r p.1 + r p.2) < 0
  calc 0 ≤ ∫ t in Set.Ioi 0, 2 * (∑ i, x i * Real.exp (-r i * t)) ^ 2 := by positivity
    _ = ∑ p : κ × κ, ∫ t in Set.Ioi 0, 2 * x p.1 * x p.2 * Real.exp (-(r p.1 + r p.2) * t) := by
      rw [← MeasureTheory.integral_finsetSum _ fun p _ =>
        (integrableOn_exp_mul_Ioi (neg p) 0).const_mul _]
      --> ⊢ … = ∫ (a : ℝ) in Set.Ioi 0, ∑ i, 2 * x i.1 * x i.2 * Real.exp (-(r i.1 + r i.2) * a)
      simp only [sq, sum_mul, mul_sum, Fintype.sum_prod_type, neg_add, add_mul, Real.exp_add]
      --> ⊢ ∫ (t : ℝ) in Set.Ioi 0, ∑ x_1, ∑ i, 2 * (x i * Real.exp (-r i * t) * (x x_1 * Real.exp (-r x_1 * t))) = ∫ (a : ℝ) in Set.Ioi 0, ∑ x_1, ∑ x_2, 2 * x x_1 * x x_2 * (Real.exp (-r x_1 * a) * Real.exp (-r x_2 * a))
      congr! 4; /-> x✝² : ℝ;  x✝¹ : κ;  a✝¹ : x✝¹ ∈ univ;  x✝ : κ;  a✝ : x✝ ∈ univ  ⊢ 2 * (x x✝ * Real.exp (-r x✝ * x✝²) * (x x✝¹ * Real.exp (-r x✝¹ * x✝²))) = 2 * x x✝¹ * x x✝ * (Real.exp (-r x✝¹ * x✝²) * Real.exp (-r x✝ * x✝²)) -/ ring
    _ = _ := by
      simp only [MeasureTheory.integral_const_mul, integral_exp_mul_Ioi (neg _), neg_div_neg_eq]
      --> ⊢ ∑ x_1, 2 * x x_1.1 * x x_1.2 * (Real.exp (-(r x_1.1 + r x_1.2) * 0) / (r x_1.1 + r x_1.2)) = …
      simp [Fintype.sum_prod_type, dotProduct, Matrix.mulVec, mul_sum]
      --> ⊢ ∑ x_1, ∑ x_2, 2 * x x_1 * x x_2 * (r x_1 + r x_2)⁻¹ = ∑ i, ∑ i_1, x i * (2 / (r i + r i_1) * x i_1)
      congr! 2
      --> x✝¹ : κ;  a✝¹ : x✝¹ ∈ univ;  x✝ : κ;  a✝ : x✝ ∈ univ
      --> ⊢ 2 * x x✝¹ * x x✝ * (r x✝¹ + r x✝)⁻¹ = x x✝¹ * (2 / (r x✝¹ + r x✝) * x x✝)
      ring

end Jellium.Root

end

end Jellium.Upper.Root.Noise

/-!
----------------------------------------------------------------------------------------------------
# Chapter 6. The square root of the noisy sea

`Trial.IsSound.not_isLowerBound` bounds its energy by a few integrals. It needs no certificate.

* `Root.Formula`: The bound on the correlation energy
* `Root.Hops`: One-body operators
* `Root.State`: The Fermi sea under noise
* `Root.Pairs`: Pairs have nearly their free norms
* `Root.Charges`: The charges of the excitations
* `Root.Mirror`: The state of both spins
* `Root.Energy`: The energy in a box
* `Root.Bound`: The bound from the square root of a density matrix
-/

section Jellium.Upper.Root.Formula

/-!
# The bound on the correlation energy

We write it for any group of momenta `G`, and any way `I` of summing over them. So one formula
serves both for a finite box and for the infinite gas.

A *pair* is an excited electron with its hole, and a density *wave* is the sum of all the pairs of
one momentum `q`. The noise creates such waves, and the two spins then screen each other's (`gain`).
Against that stand the variance that the waves add (`screening`), their one-body energies
(`levels`), and the electrostatic energy of the excited electrons and holes (`charges`).

All numbers of pairs are per volume. `Ansatz.energy_le` proves the bound.
-/

open Jellium.Boxes

noncomputable section

namespace Jellium.Root

/-- The constants of the estimates. -/
structure Constants where
  /-- A bound on the number of quanta in a density wave. -/
  quanta : ℝ
  /-- A bound on the occupation of a mode outside the sea. -/
  electrons : ℝ
  /-- A bound on the number of holes in a mode. -/
  holes : ℝ
  /-- What we add to the energy of an electron, to make it positive. -/
  electronShift : ℝ
  /-- What we add to the energy of a hole. -/
  holeShift : ℝ

/-- Creating a pair in our state gives at most this multiple of the squared norm that it gives in
the sea. -/
def Constants.factor (K : Constants) : ℝ := (1 + K.quanta) / (1 - 4 * K.holes * K.electrons)

/-- The part of `Constants.factor` that remains for a pair that doesn't overlap with the density
wave. -/
def Constants.incoherent (K : Constants) : ℝ := 1 + 4 * K.factor * K.holes * K.electrons

/-- The constants are in their ranges. -/
structure Constants.Valid (K : Constants) : Prop where
  quanta : 0 < K.quanta ∧ K.quanta ≤ 1
  electrons : 0 < K.electrons
  holes : 0 < K.holes
  small : 4 * K.holes * K.electrons < 1
  shifts : 0 ≤ K.electronShift + K.holeShift

theorem Constants.Valid.factor {K : Constants} (h : K.Valid) : 0 ≤ K.factor :=
  div_nonneg (by linarith [h.quanta]) (sub_nonneg.2 h.small.le)

/-- The Hamiltonian of one spin, the noise that excites it, and a function that only serves the
estimates. -/
structure Gas (G : Type*) where
  /-- This is 1 in the Fermi sea, and 0 elsewhere. -/
  sea : G → ℝ
  /-- This is 1 on the modes into which we excite electrons. -/
  shell : G → ℝ
  /-- The kinetic energy of a mode. -/
  kinetic : G → ℝ
  /-- The Fourier transform of the interaction. -/
  potential : G → ℝ
  /-- The strength of the noise at each wave vector. -/
  noise : G → ℝ
  /-- Any positive function. The best one is the square root of `Gas.electrons`. -/
  profile : G → ℝ

namespace Gas

variable {G : Type*} [AddCommGroup G] (H : Gas G) (I : (G → ℝ) → ℝ) (K : Constants) (f : G → ℝ)
  (k q : G)

/-- This is 1 if an electron can be excited from `k - q` to `k`. -/
def pairs (q k : G) : ℝ := H.shell k * H.sea (k - q)

/-- The sum over the pairs of a given momentum, of a function of their electron. -/
def byElectron : G → ℝ := convolve I f (H.sea <| -·)

/-- The sum over the pairs of a given momentum, of a function of their hole. -/
def byHole : G → ℝ := convolve I (f <| -·) H.shell

/-- The number of pairs of a given momentum. It is the variance of the density in the sea. -/
def free : G → ℝ := H.byElectron I H.shell

/-- The number of quanta that a density wave would have, if it were a boson. -/
def quanta : ℝ := H.free I q * H.noise q

/-- A bound on the occupation of a mode outside the sea. -/
def electrons : ℝ := H.shell k * convolve I H.noise H.sea k

/-- A bound on the number of holes in a mode. -/
def holes : ℝ := H.sea k * H.byHole I H.noise k

/-- A bound on the number of pairs that Pauli's principle blocks. -/
def blocked : ℝ := H.byElectron I (H.electrons I) q + H.byHole I (H.holes I) q

/-- The exchange potential of the modes `f`. -/
def field : G → ℝ := convolve I H.potential f

/-- The constants bound what they should. -/
structure IsWeak : Prop where
  valid : K.Valid
  quanta q : H.quanta I q < K.quanta
  electrons k : H.electrons I k < K.electrons
  holes k : H.holes I k < K.holes

/-- A lower bound on the number of excited electrons. -/
def number : ℝ := I (H.quanta I) - I fun q => H.quanta I q ^ 2 + H.blocked I q * H.noise q

/-- The Hartree-Fock energy of an excited electron, less the energy of its own charge. -/
def electronLevel : ℝ := H.kinetic k - (H.field I H.sea k + H.field I H.shell k / 2)

/-- The Hartree-Fock energy of a hole, less the energy of its own charge. -/
def holeLevel : ℝ := H.field I H.sea k / 2 - H.kinetic k

/-- The one-body energies of the excitations of one spin. We know their occupations only from above,
so we shift the levels to make them positive, and subtract the shifts with a bound from below on
their number. -/
def levels : ℝ :=
  I (fun k => H.electrons I k * max (H.electronLevel I k + K.electronShift) 0) +
    I (fun k => H.holes I k * max (H.holeLevel I k + K.holeShift) 0) -
    (K.electronShift + K.holeShift) * H.number I

/-- The correlation between the spins lowers the variance of a density wave by this much. -/
def gain : ℝ := H.free I q * (√(H.quanta I q) * (2 + H.quanta I q))

/-- The excitations raise the variance of a density wave by at most this much. The first term would
be there for bosons, and the others are the price of Pauli's principle. -/
def screening : ℝ :=
  H.free I q * (H.quanta I q * (2 + H.quanta I q * √(H.quanta I q))) +
    H.blocked I q * (3 * √(H.quanta I q)) +
    H.byElectron I (H.electrons I) q * (8 * K.factor * K.holes)

/-- The attraction of the electron and the hole in a density wave. -/
def attraction : ℝ := I fun k => H.pairs q k * H.field I (H.pairs q) k

/-- The quanta of a wave, times the mean of `f` over its electrons. -/
def weighted (q : G) : ℝ := H.byElectron I (fun k => H.shell k * f k) q * H.noise q

/-- Twice the electrostatic energy of the pairs, if an electron's move from `k` to `l` counts
`f l / f k` times. The last term comes from the quanta that are present in the final wave. -/
def charges : ℝ := K.incoherent *
    (I (fun k => H.electrons I k * (H.field I (fun l => H.shell l * f l) k * (f k)⁻¹)) +
      I (fun k => H.holes I k * H.field I H.sea k) - 2 * I fun q => H.attraction I q * H.noise q) +
  2 * I fun q => H.weighted I (fun k => (f k)⁻¹) q * H.field I (H.weighted I f) q

/-- **The bound on the correlation energy per volume.** -/
def correlation : ℝ :=
  2 * H.levels I K + (H.charges I K 1 + H.charges I K H.profile) +
    I (fun q => H.potential q * H.screening I K q) - I fun q => H.potential q * H.gain I q

end Gas

end Jellium.Root

end

end Jellium.Upper.Root.Formula

section Jellium.Upper.Root.Hops

/-!
# One-body operators

`hop c q y` gives one fermion the momentum `q`. The commutator of two such operators is a third.

If `R q` creates a boson, then `[R p, (R q)†]` is minus a constant times `δ p q`. For hops, this
matrix of operators is larger (`hop_curved`). That is the sign which Poincaré's inequality in
`Noise.lean` needs.
-/

open Finset Jellium.Fock Jellium.Boxes
open scoped ComplexInnerProductSpace

noncomputable section

namespace Jellium.Root

variable {G F : Type*} [AddCommGroup G] [Fintype G] [NormedAddCommGroup F] [InnerProductSpace ℂ F]
  [CompleteSpace F] (c : G → F →L[ℂ] F) (k q p : G) (y z : G → ℝ)

/-- Moves a fermion from `k - q` to `k`, with the amplitude `y k`. -/
def hop : F →L[ℂ] F := ∑ k, (y k : ℂ) • (star (c k) * c (k - q))

theorem hop_add : hop c q y + hop c q z = hop c q fun k => y k + z k := by
  simp [hop, add_smul, sum_add_distrib]

theorem hop_sub : hop c q y - hop c q z = hop c q fun k => y k - z k := by simp [hop, sub_smul]

theorem smul_hop (a : ℝ) : (a : ℂ) • hop c q y = hop c q (a * y ·) := by
  simp [hop, smul_sum, mul_smul]

theorem star_hop : star (hop c q y) = hop c (-q) (y <| · + q) := by
  rw [hop, ← sum_shift q]; /-> ⊢ star (∑ q_1, ↑(y (q_1 + q)) • (star (c (q_1 + q)) * c (q_1 + q - q))) = hop c (-q) fun x => y (x + q) -/ simp [-Complex.coe_smul, hop]

theorem inner_hop (u v : F) : ⟪u, hop c q y v⟫.re = ∑ k, y k * ⟪c k u, c (k - q) v⟫.re := by
  simp [-Complex.coe_smul, hop, inner_star_apply]

variable [DecidableEq G] {c} (car : IsCAR c)
include car

/-- The commutator of a hop with an annihilator. -/
theorem hop_mul : hop c q y * c k = c k * hop c q y - (y k : ℂ) • c (k - q) := by
  ext u
  --> u : F  ⊢ (hop c q y * c k) u = (c k * hop c q y - ↑(y k) • c (k - q)) u
  simp [hop, car.apply_star, car.anticomm k _ u, sum_add_distrib]

/-- The commutator of a hop with a creator. -/
theorem hop_mul_star :
    hop c q y * star (c k) = star (c k) * hop c q y + (y (k + q) : ℂ) • star (c (k + q)) :=
  star_injective (by simp [-Complex.coe_smul, star_hop, hop_mul _ _ _ car])

/-- The commutator of two hops. -/
theorem hop_commutator :
    hop c q y * hop c p z - hop c p z * hop c q y =
      hop c (q + p) fun k => y k * z (k - q) - z k * y (k - p) := by
  rw [← hop_sub, hop.eq_1 c p, hop.eq_1 c (q + p), hop.eq_1 c (q + p),
    ← sum_shift q fun k => (↑(y k * _) : ℂ) • _]
  --> ⊢ hop c q y * ∑ k, ↑(z k) • (star (c k) * c (k - p)) - (∑ k, ↑(z k) • (star (c k) * c (k - p))) * hop c q y = ∑ q_1, ↑(y (q_1 + q) * z (q_1 + q - q)) • (star (c (q_1 + q)) * c (q_1 + q - (q + p))) - ∑ k, ↑(z k * y (k - p)) • (star (c k) * c (k - (q + p)))
  simp only [mul_sum, sum_mul, ← sum_sub_distrib]
  --> ⊢ ∑ x, (hop c q y * ↑(z x) • (star (c x) * c (x - p)) - ↑(z x) • (star (c x) * c (x - p)) * hop c q y) = ∑ x, (↑(y (x + q) * z (x + q - q)) • (star (c (x + q)) * c (x + q - (q + p))) - ↑(z x * y (x - p)) • (star (c x) * c (x - (q + p))))
  refine sum_congr rfl fun k _ => ?_
  --> k : G;  x✝ : k ∈ univ
  --> ⊢ hop c q y * ↑(z k) • (star (c k) * c (k - p)) - ↑(z k) • (star (c k) * c (k - p)) * hop c q y = ↑(y (k + q) * z (k + q - q)) • (star (c (k + q)) * c (k + q - (q + p))) - ↑(z k * y (k - p)) • (star (c k) * c (k - (q + p)))
  rw [mul_smul_comm, ← mul_assoc, hop_mul_star _ _ _ car, add_mul, mul_assoc, hop_mul _ _ _ car]
  --> ⊢ ↑(z k) • (star (c k) * (c (k - p) * hop c q y - ↑(y (k - p)) • c (k - p - q)) + ↑(y (k + q)) • star (c (k + q)) * c (k - p)) - … = …
  simp only [← sub_sub, add_sub_cancel_right, sub_right_comm k p, mul_sub, mul_assoc,
    smul_mul_assoc, mul_smul_comm, Complex.ofReal_mul]
  --> ⊢ ↑(z k) • (star (c k) * (c (k - p) * hop c q y) - ↑(y (k - p)) • (star (c k) * c (k - q - p)) + ↑(y (k + q)) • (star (c (k + q)) * c (k - p))) - ↑(z k) • (star (c k) * (c (k - p) * hop c q y)) = (↑(y (k + q)) * ↑(z k)) • (star (c (k + q)) * c (k - p)) - (↑(z k) * ↑(y (k - p))) • (star (c k) * c (k - q - p))
  module

/-- A hop without momentum is the sum of `z` over the fermions. Removing one lowers it by `z k`. -/
theorem raises_annihilator : Raises (hop c 0 z) (-z k) (c k) := by
  simp [Raises, hop_mul _ _ _ car, sub_eq_add_neg]

variable {q y z} in
/-- A hop raises the sum of `z` by `x`, if each of its moves does. -/
theorem raises_hop {x : ℝ} (h : ∀ k, y k ≠ 0 → z k - z (k - q) = x) :
    Raises (hop c 0 z) x (hop c q y) := by
  rw [Raises, ← sub_eq_iff_eq_add', hop_commutator _ _ _ _ car, smul_hop, zero_add]
  --> ⊢ (hop c q fun k => z k * y (k - 0) - y k * z (k - q)) = hop c q fun x_1 => x * y x_1
  congr! 2 with k; rw [sub_zero]; /-> k : G  ⊢ z k * y k - y k * z (k - q) = x * y k -/ grind

/-- **Pauli's principle only adds to the curvature.** The difference from bosons consists of two
sums of squares. -/
theorem hop_curved (y : G → G → ℝ) (f : G → F) :
    0 ≤ ∑ q, ((∑ k, y q k ^ 2) * ‖f q‖ ^ 2 + ∑ p, ⟪f p,
      (hop c p (y p) * star (hop c q (y q)) - star (hop c q (y q)) * hop c p (y p)) (f q)⟫.re) := by
  have square (g : G → G → F) : 0 ≤ ∑ q, ∑ p, ∑ k, ⟪g p k, g q k⟫.re := by
    rw [sum_comm_cycle]
    --> ⊢ 0 ≤ ∑ z, ∑ x, ∑ y, ⟪g y z, g x z⟫.re
    refine sum_nonneg fun k _ => (sq_nonneg ‖∑ q, g q k‖).trans_eq ?_
    --> k : G;  x✝ : k ∈ univ  ⊢ ‖∑ q, g q k‖ ^ 2 = ∑ x, ∑ y, ⟪g y k, g x k⟫.re
    simp only [norm_sq_eq_re, inner_sum, sum_inner, Complex.re_sum]
  -- One square removes a fermion from where the hops end, and the other adds one where they start.
  refine (add_nonneg (square fun q k => (y q (k + q) : ℂ) • c (k + q) (f q))
    (square fun q k => (y q k : ℂ) • star (c (k - q)) (f q))).trans_eq ?_
  --> ⊢ ∑ q, ∑ p, ∑ k, ⟪↑(y p (k + p)) • (c (k + p)) (f p), ↑(y q (k + q)) • (c (k + q)) (f q)⟫.re + ∑ q, ∑ p, ∑ k, ⟪↑(y p k) • (star (c (k - p))) (f p), ↑(y q k) • (star (c (k - q))) (f q)⟫.re = …
  rw [← sum_add_distrib]
  --> ⊢ ∑ x, (∑ p, ∑ k, ⟪↑(y p (k + p)) • (c (k + p)) (f p), ↑(y x (k + x)) • (c (k + x)) (f x)⟫.re + ∑ p, ∑ k, ⟪↑(y p k) • (star (c (k - p))) (f p), ↑(y x k) • (star (c (k - x))) (f x)⟫.re) = …
  refine sum_congr rfl fun q _ => ?_
  --> q : G;  x✝ : q ∈ univ
  --> ⊢ ∑ p, ∑ k, ⟪↑(y p (k + p)) • (c (k + p)) (f p), ↑(y q (k + q)) • (c (k + q)) (f q)⟫.re + ∑ p, ∑ k, ⟪↑(y p k) • (star (c (k - p))) (f p), ↑(y q k) • (star (c (k - q))) (f q)⟫.re = (∑ k, y q k ^ 2) * ‖f q‖ ^ 2 + …
  rw [← Fintype.sum_ite_eq q fun p => (∑ k, y q k ^ 2) * ‖f q‖ ^ 2, ← sum_add_distrib,
    ← sum_add_distrib]
  --> ⊢ ∑ x, (∑ k, ⟪↑(y x (k + x)) • (c (k + x)) (f x), ↑(y q (k + q)) • (c (k + q)) (f q)⟫.re + ∑ k, ⟪↑(y x k) • (star (c (k - x))) (f x), ↑(y q k) • (star (c (k - q))) (f q)⟫.re) = ∑ x, ((if q = x then (∑ k, y q k ^ 2) * ‖f q‖ ^ 2 else 0) + ⟪f x, (hop c x (y x) * star (hop c q (y q)) - star (hop c q (y q)) * hop c x (y x)) (f q)⟫.re)
  refine sum_congr rfl fun p _ => ?_
  --> p : G;  x✝ : p ∈ univ
  --> ⊢ ∑ k, ⟪↑(y p (k + p)) • (c (k + p)) (f p), ↑(y q (k + q)) • (c (k + q)) (f q)⟫.re + ∑ k, ⟪↑(y p k) • (star (c (k - p))) (f p), ↑(y q k) • (star (c (k - q))) (f q)⟫.re = (if q = p then (∑ k, y q k ^ 2) * ‖f q‖ ^ 2 else 0) + ⟪f p, (hop c p (y p) * star (hop c q (y q)) - star (hop c q (y q)) * hop c p (y p)) (f q)⟫.re
  simp only [star_hop, hop_commutator _ _ _ _ car, inner_hop, sub_mul, sum_sub_distrib,
    inner_smul_left, inner_smul_right, Complex.conj_ofReal, Complex.re_ofReal_mul,
    car.inner_star_star]
  --> ⊢ ∑ x, y q (x + q) * (y p (x + p) * ⟪(c (x + p)) (f p), (c (x + q)) (f q)⟫.re) + ∑ x, y q x * (y p x * ((if x - q = x - p then ⟪f p, f q⟫ else 0) - ⟪(c (x - q)) (f p), (c (x - p)) (f q)⟫).re) = … + (∑ x, y p x * y q (x - p + q) * ⟪(c x) (f p), (c (x - (p + -q))) (f q)⟫.re - ∑ x, y q (x + q) * y p (x - -q) * ⟪(c x) (f p), (c (x - (p + -q))) (f q)⟫.re)
  rw [← sum_shift p fun k => y p k * _ * _, ← sum_shift q fun k => y q k * (_ * _)]
  --> ⊢ … + ∑ q_1, y q (q_1 + q) * (y p (q_1 + q) * ((if q_1 + q - q = q_1 + q - p then ⟪f p, f q⟫ else 0) - ⟪(c (q_1 + q - q)) (f p), (c (q_1 + q - p)) (f q)⟫).re) = … + (∑ q_1, y p (q_1 + p) * y q (q_1 + p - p + q) * ⟪(c (q_1 + p)) (f p), (c (q_1 + p - (p + -q))) (f q)⟫.re - …)
  by_cases e : q = p <;> simp [e, eq_sub_iff_add_eq (G := G), eq_comm (a := p), ← sub_sub,
    sub_add_eq_add_sub, mul_sub, ← mul_assoc, mul_comm (y p _) (y q _), ← sum_mul, sq,
    sum_shift p fun k => y p k * y p k] <;> ring

end Jellium.Root

end

end Jellium.Upper.Root.Hops

section Jellium.Upper.Root.State

/-!
# The Fermi sea under noise

The noise acts on one spin, through the part of its density that creates an electron and a hole. We
check the hypotheses of `Noise`, and bound the occupation numbers.

The result is `Ansatz.D`. From here on, `C.weight O` is the mean of `O† O` in its mixed state, and
Poincaré's inequality (`Ansatz.spread_le`) is our only way to bound such means.
-/

open Finset Jellium.Fock Jellium.Boxes
open scoped ComplexInnerProductSpace

noncomputable section

namespace Jellium.Root

variable {G F : Type*} [AddCommGroup G] [Fintype G] [DecidableEq G] [NormedAddCommGroup F]
  [InnerProductSpace ℂ F] [CompleteSpace F]

variable (F) in
/-- The Fock space of one spin, with its Fermi sea `Ω`, and the parity of its number of
electrons. -/
structure Fermions (sea : G → ℝ) where
  /-- The annihilators of the plane waves. -/
  c : G → F →L[ℂ] F
  Ω : F
  parity : F →L[ℂ] F
  car : IsCAR c
  ne : Ω ≠ 0
  /-- Up to a factor, `Ω` is the only state without excited electrons and holes. -/
  vacuum u : (∀ k, (if sea k = 0 then c k else star (c k)) u = 0) ↔ ∃ z : ℂ, z • Ω = u
  star_parity : star parity = parity
  parity_parity : parity * parity = 1
  odd k : parity * c k = -(c k * parity)

/-- A pair of momentum `q` raises the sum of `p` over the electrons by `w q`. -/
def Gas.Transfers (H : Gas G) (p w : G → ℝ) : Prop := ∀ q k, H.pairs q k ≠ 0 → p k - p (k - q) = w q

variable (G F) in
/-- A gas in a box of volume `1 / τ`, whose momenta don't wrap around. -/
structure Ansatz extends Gas G, Fermions F sea where
  τ : ℝ
  τ_pos : 0 < τ
  noise_pos q : 0 < noise q
  /-- A mode lies in the sea, in the shell, or in neither. -/
  kinds k : sea k = 1 ∧ shell k = 0 ∨ sea k = 0 ∧ (shell k = 0 ∨ shell k = 1)
  /-- Some conserved quantity, such as a component of the momentum, tells any two modes apart. -/
  unwraps k l : k ≠ l → ∃ p, toGas.Transfers p p ∧ p k ≠ p l

namespace Ansatz

variable (C : Ansatz G F) (k q : G) (y : G → ℝ)

/-- The sum over the momenta, per volume. -/
abbrev I : (G → ℝ) → ℝ := perVolume C.τ

omit [Fintype G] in
theorem pairs_cases :
    C.pairs q k = 0 ∨
    C.pairs q k = 1 ∧ C.shell k = 1 ∧ C.sea k = 0 ∧ C.shell (k - q) = 0 ∧ C.sea (k - q) = 1 := by
  grind [Gas.pairs, C.kinds k, C.kinds (k - q)]

omit [Fintype G] in
@[simp] theorem pairs_sq : C.pairs q k ^ 2 = C.pairs q k := by grind [C.pairs_cases k q]

omit [Fintype G] in
theorem pairs_nonneg : 0 ≤ C.pairs q k := C.pairs_sq k q ▸ sq_nonneg _

theorem byElectron_eq : C.byElectron C.I y q = C.τ * ∑ k, y k * C.sea (k - q) := by
  simp [Gas.byElectron, convolve, perVolume]

theorem byHole_eq : C.byHole C.I y q = C.τ * ∑ k, C.shell k * y (k - q) := by
  rw [Gas.byHole, convolve_comm]; /-> ⊢ convolve (perVolume C.τ) C.shell (fun x => y (-x)) q = C.τ * ∑ k, C.shell k * y (k - q) -/ simp [convolve, perVolume]

theorem free_eq : C.free C.I q = C.τ * ∑ k, C.pairs q k := C.byElectron_eq ..

theorem electrons_eq : C.electrons C.I k = ∑ q, C.τ * C.noise q * C.pairs q k := by
  simp only [Gas.electrons, convolve, perVolume, mul_sum, Gas.pairs]; congr! 1; /-> a✝ : x✝ ∈ univ  ⊢ C.shell k * (C.τ * (C.noise x✝ * C.sea (k - x✝))) = C.τ * C.noise x✝ * (C.shell k * C.sea (k - x✝)) -/ ring

theorem holes_eq : C.holes C.I k = ∑ q, C.τ * C.noise q * C.pairs q (k + q) := by
  rw [Gas.holes, byHole_eq, ← sum_shift k]
  --> ⊢ C.sea k * (C.τ * ∑ q, C.shell (q + k) * C.noise (q + k - k)) = ∑ q, C.τ * C.noise q * C.pairs q (k + q)
  simp only [mul_sum, Gas.pairs, add_sub_cancel_right]
  --> ⊢ ∑ i, C.sea k * (C.τ * (C.shell (i + k) * C.noise i)) = ∑ x, C.τ * C.noise x * (C.shell (k + x) * C.sea k)
  congr! 1
  --> a✝ : x✝ ∈ univ
  --> ⊢ C.sea k * (C.τ * (C.shell (x✝ + k) * C.noise x✝)) = C.τ * C.noise x✝ * (C.shell (k + x✝) * C.sea k)
  rw [add_comm]
  --> ⊢ C.sea k * (C.τ * (C.shell (k + x✝) * C.noise x✝)) = C.τ * C.noise x✝ * (C.shell (k + x✝) * C.sea k)
  ring

omit [Fintype G] in
theorem rate_pos : 0 < C.τ * C.noise q := mul_pos C.τ_pos (C.noise_pos q)

/-- The part of a density wave that creates a pair. -/
def wave : F →L[ℂ] F := hop C.c q (C.pairs q)

variable {C} in
/-- A sum over the electrons is a charge, if all the pairs of each wave change it equally. -/
theorem isCharge {p w : G → ℝ} (h : C.Transfers p w) :
    IsCharge (fun q => (√(C.τ * C.noise q) : ℂ) • C.wave q) C.Ω (hop C.c 0 p) w
      (∑ k, p k * C.sea k) := by
  refine ⟨by simp [star_hop], ?_, fun q => (raises_hop C.car (h q)).smul _⟩
  --> ⊢ (hop C.c 0 p) C.Ω = ↑(∑ k, p k * C.sea k) • C.Ω
  rw [hop, _root_.sum_apply, Complex.ofReal_sum, sum_smul]
  --> ⊢ ∑ i, (↑(p i) • (star (C.c i) * C.c (i - 0))) C.Ω = ∑ i, ↑(p i * C.sea i) • C.Ω
  refine sum_congr rfl fun k _ => ?_
  --> k : G;  x✝ : k ∈ univ  ⊢ (↑(p k) • (star (C.c k) * C.c (k - 0))) C.Ω = ↑(p k * C.sea k) • C.Ω
  have zero := (C.vacuum C.Ω).2 ⟨1, one_smul ..⟩ k
  --> zero : (if C.sea k = 0 then C.c k else star (C.c k)) C.Ω = 0
  obtain h | h := C.kinds k <;> simp [h.1] at zero
  --> h : C.sea k = 1 ∧ C.shell k = 0;  zero : (star (C.c k)) C.Ω = 0
  exacts [by simp [h, C.car.anticomm_star, zero], by simp [h.1, zero]]

/-- The sea is the only state without excitations. -/
theorem ground (u : F) (x : ℝ) (le : x ≤ ∑ k, (1 / 2 - C.sea k) * C.sea k)
    (h : hop C.c 0 (1 / 2 - C.sea ·) u = (x : ℂ) • u) : ∃ z : ℂ, z • C.Ω = u := by
  -- Less its value in the sea, this operator is half the number of excited electrons and holes.
  have each (k) : ‖(if C.sea k = 0 then C.c k else star (C.c k)) u‖ ^ 2 / 2 =
      (1 / 2 - C.sea k) * ⟪C.c k u, C.c (k - 0) u⟫.re - (1 / 2 - C.sea k) * C.sea k * ‖u‖ ^ 2 := by
    obtain h | h := C.kinds k <;> simp only [h.1, one_ne_zero, ↓reduceIte, norm_sq_eq_re,
      C.car.inner_star_star, Complex.sub_re, sub_zero] <;> ring
  have total := Fintype.sum_congr _ _ each
  --> total : ∑ a, ‖(if C.sea a = 0 then C.c a else star (C.c a)) u‖ ^ 2 / 2 = ∑ a, ((1 / 2 - C.sea a) * ⟪(C.c a) u, (C.c (a - 0)) u⟫.re - (1 / 2 - C.sea a) * C.sea a * ‖u‖ ^ 2)
  rw [sum_sub_distrib, ← inner_hop, h, inner_smul_right, Complex.re_ofReal_mul, ← norm_sq_eq_re,
    ← sum_mul] at total
  --> total : … = x * ‖u‖ ^ 2 - (∑ i, (1 / 2 - C.sea i) * C.sea i) * ‖u‖ ^ 2
  refine (C.vacuum u).1 fun k => ?_
  --> k : G  ⊢ (if C.sea k = 0 then C.c k else star (C.c k)) u = 0
  simpa using (sum_eq_zero_iff_of_nonneg fun _ _ => by positivity).1
    (le_antisymm (total.trans_le (sub_nonpos.2 (by gcongr))) (by positivity)) k (mem_univ k)

/-- The density waves are a source of noise. They commute, since none removes an electron that
another adds. -/
def D : Noise G F where
  R q := (√(C.τ * C.noise q) : ℂ) • C.wave q
  Ω := C.Ω
  N := hop C.c 0 (1 / 2 - C.sea ·)
  least := ∑ k, (1 / 2 - C.sea k) * C.sea k
  n := C.quanta C.I
  commute p q := by
    --> ⊢ Commute (↑√(C.τ * C.noise p) • C.wave p) (↑√(C.τ * C.noise q) • C.wave q)
    have zero (p q k) : C.pairs p k * C.pairs q (k - p) = 0 := by grind [Gas.pairs, C.kinds (k - p)]
    exact .smul_left
      (.smul_right (sub_eq_zero.1 ((hop_commutator _ _ _ _ C.car).trans (by simp [zero, hop]))) _) _
  ne := C.ne
  charge := isCharge fun q k ne => by simp [(C.pairs_cases k q).resolve_left ne]
  ground := C.ground
  nonneg q :=
    mul_nonneg (C.free_eq q ▸ mul_nonneg C.τ_pos.le (sum_nonneg fun _ _ => C.pairs_nonneg ..))
      (C.noise_pos q).le
  curved f := by
    --> ⊢ 0 ≤ ∑ q, (C.quanta C.I q * ‖f q‖ ^ 2 + ∑ p, ⟪f p, (↑√(C.τ * C.noise p) • C.wave p * star (↑√(C.τ * C.noise q) • C.wave q) - star (↑√(C.τ * C.noise q) • C.wave q) * ↑√(C.τ * C.noise p) • C.wave p) (f q)⟫.re)
    simp only [wave, smul_hop]
    --> ⊢ 0 ≤ ∑ x, (C.quanta C.I x * ‖f x‖ ^ 2 + ∑ x_1, ⟪f x_1, ((hop C.c x_1 fun x => √(C.τ * C.noise x_1) * C.pairs x_1 x) * star (hop C.c x fun x_2 => √(C.τ * C.noise x) * C.pairs x x_2) - star (hop C.c x fun x_2 => √(C.τ * C.noise x) * C.pairs x x_2) * hop C.c x_1 fun x => √(C.τ * C.noise x_1) * C.pairs x_1 x) (f x)⟫.re)
    convert hop_curved C.car _ f using 4 with q
    --> a✝ : q ∈ univ  ⊢ C.quanta C.I q = ∑ k, (√(C.τ * C.noise q) * C.pairs q k) ^ 2
    simp only [mul_pow, Real.sq_sqrt (C.rate_pos q).le, ← mul_sum, pairs_sq, Gas.quanta, free_eq]
    --> ⊢ (C.τ * ∑ k, C.pairs q k) * C.noise q = C.τ * C.noise q * ∑ k, C.pairs q k
    ring

variable [FiniteDimensional ℂ F] {O : F →L[ℂ] F} {x : ℝ}

/-! ### Means in the noisy sea -/

/-- The mean of `star O * O`. -/
def weight (O : F →L[ℂ] F) : ℝ := ‖C.D.act O‖ ^ 2

theorem weight_smul : C.weight ((x : ℂ) • O) = x ^ 2 * C.weight O := by
  rw [weight, map_smul, norm_ofReal_smul_sq]; /-> ⊢ x ^ 2 * ‖C.D.act O‖ ^ 2 = x ^ 2 * C.weight O -/ rfl

theorem weight_eq (O) : C.weight O = (C.D.mean (star O * O)).re := by
  rw [weight, norm_sq_eq_re, Noise.inner_act]

/-- **Poincaré's inequality** for the noisy sea. -/
theorem spread_le (h : Raises C.D.N x O) (hx : x ∈ Set.Icc (-1) 0) :
    C.D.spread O ≤ ∑ q, C.τ * C.noise q * C.weight (O * C.wave q - C.wave q * O) :=
  (C.D.spread_le h hx).trans_eq <| sum_congr rfl fun q _ => by
    --> ⊢ ‖C.D.act (O * C.D.R q - C.D.R q * O)‖ ^ 2 = C.τ * C.noise q * C.weight (O * C.wave q - C.wave q * O)
    rw [← Real.sq_sqrt (C.rate_pos q).le, ← weight_smul, smul_sub, ← mul_smul_comm,
      ← smul_mul_assoc]
    --> ⊢ … = C.weight (O * ↑√(C.τ * C.noise q) • C.wave q - ↑√(C.τ * C.noise q) • C.wave q * O)
    rfl

/-- Poincaré's inequality for an operator that removes an excitation, and so has no mean. -/
theorem weight_le (h : Raises C.D.N x O) (hx : x ∈ Set.Ico (-1) 0) :
    C.weight O ≤ ∑ q, C.τ * C.noise q * C.weight (O * C.wave q - C.wave q * O) :=
  (C.spread_le h ⟨hx.1, hx.2.le⟩).trans_eq'
    (by simp [Noise.spread_eq, Noise.mean_eq_zero C.D.charge h hx.2.ne, weight])

/-- The mean number of electrons in a mode. -/
def occupation (k : G) : ℝ := C.weight (C.c k)

theorem weight_star : C.weight (star (C.c k)) = 1 - C.occupation k := by
  have : C.c k * star (C.c k) = 1 - star (C.c k) * C.c k := by ext; /-> x✝ : F  ⊢ (C.c k * star (C.c k)) x✝ = (1 - star (C.c k) * C.c k) x✝ -/ simp [C.car.apply_star]
  simp [occupation, weight_eq, this, Noise.mean, inner_sub_right]

theorem occupation_mem : 0 ≤ C.occupation k ∧ C.occupation k ≤ 1 :=
  ⟨sq_nonneg _, sub_nonneg.1 (C.weight_star k ▸ sq_nonneg _)⟩

/-- Few electrons are excited, by Poincaré's inequality for one annihilator. -/
theorem occupation_le (h : C.sea k = 0) : C.occupation k ≤ C.electrons C.I k := by
  grw [occupation, C.weight_le (raises_annihilator k _ C.car) (by norm_num [h]), electrons_eq]
  --> ⊢ ∑ q, C.τ * C.noise q * C.weight (C.c k * C.wave q - C.wave q * C.c k) ≤ ∑ q, C.τ * C.noise q * C.pairs q k
  refine sum_le_sum fun q _ => mul_le_mul_of_nonneg_left ?_ (C.rate_pos q).le
  --> q : G;  x✝ : q ∈ univ  ⊢ C.weight (C.c k * C.wave q - C.wave q * C.c k) ≤ C.pairs q k
  rw [wave, hop_mul _ _ _ C.car, sub_sub_cancel, weight_smul, pairs_sq]
  --> ⊢ C.pairs q k * C.weight (C.c (k - q)) ≤ C.pairs q k
  exact mul_le_of_le_one_right (C.pairs_nonneg ..) (C.occupation_mem _).2

/-- There are few holes, by Poincaré's inequality for one creator. -/
theorem le_occupation (h : C.sea k = 1) : 1 - C.occupation k ≤ C.holes C.I k := by
  grw [← weight_star,
    C.weight_le ((raises_annihilator k _ C.car).star C.D.charge.real) (by norm_num [h]), holes_eq]
  --> ⊢ ∑ q, C.τ * C.noise q * C.weight (star (C.c k) * C.wave q - C.wave q * star (C.c k)) ≤ ∑ q, C.τ * C.noise q * C.pairs q (k + q)
  refine sum_le_sum fun q _ => mul_le_mul_of_nonneg_left ?_ (C.rate_pos q).le
  --> q : G;  x✝ : q ∈ univ
  --> ⊢ C.weight (star (C.c k) * C.wave q - C.wave q * star (C.c k)) ≤ C.pairs q (k + q)
  rw [wave, hop_mul_star _ _ _ C.car, sub_add_cancel_left, ← neg_smul, ← Complex.ofReal_neg,
    weight_smul, neg_sq, pairs_sq, weight_star]
  --> ⊢ C.pairs q (k + q) * (1 - C.occupation (k + q)) ≤ C.pairs q (k + q)
  exact mul_le_of_le_one_right (C.pairs_nonneg ..) (sub_le_self _ (C.occupation_mem _).1)

/-- The state is homogeneous. -/
theorem mean_hop :
    C.D.mean (hop C.c q y) = (if q = 0 then ∑ k, y k * C.occupation k else 0 : ℝ) := by
  simp only [hop, map_sum, map_smul]
  --> ⊢ ∑ x, ↑(y x) • C.D.mean (star (C.c x) * C.c (x - q)) = ↑(if q = 0 then ∑ k, y k * C.occupation k else 0)
  split_ifs with zero
  --> zero : q = 0  ⊢ ∑ x, ↑(y x) • C.D.mean (star (C.c x) * C.c (x - q)) = ↑(∑ k, y k * C.occupation k)
  · simp [zero, ← Noise.inner_act, occupation, weight]
  --> zero : ¬q = 0  ⊢ ∑ x, ↑(y x) • C.D.mean (star (C.c x) * C.c (x - q)) = ↑0
  refine sum_eq_zero fun k _ => smul_eq_zero_of_right _ ?_
  --> k : G;  x✝ : k ∈ univ  ⊢ C.D.mean (star (C.c k) * C.c (k - q)) = 0
  obtain ⟨p, h, ne⟩ := C.unwraps (k - q) k (by simpa)
  --> p : G → ℝ;  h : C.Transfers p p;  ne : p (k - q) ≠ p k
  exact C.D.mean_eq_zero (isCharge h)
    (((raises_annihilator _ _ C.car).star (isCharge h).real).mul (raises_annihilator _ _ C.car))
    (by grind)

/-- The commutator of a hop with its adjoint depends only on the occupations. -/
theorem weight_hop :
    C.weight (hop C.c q y) =
      C.weight (star (hop C.c q y)) + ∑ k, y k ^ 2 * (C.occupation (k - q) - C.occupation k) := by
  rw [← sub_eq_iff_eq_add', weight_eq, weight_eq, star_star, ← Complex.sub_re, ← map_sub, star_hop,
    hop_commutator _ _ _ _ C.car, mean_hop, Complex.ofReal_re]
  --> ⊢ (if -q + q = 0 then ∑ k, (y (k + q) * y (k - -q) - y k * y (k - q + q)) * C.occupation k else 0) = …
  simp [sub_mul, mul_sub, ← sum_shift q fun k => y k * y k * C.occupation (k - q), sq]

end Ansatz

end Jellium.Root

end

end Jellium.Upper.Root.State

section Jellium.Upper.Root.Pairs

/-!
# Pairs have nearly their free norms

Poincaré's inequality turns an operator that destroys a pair into one that scatters, and that into
one that creates a pair. The last has a small coefficient, so the estimates close on themselves.

The results are `hasFactor`, and its refinement `Excites.weight_le`.
-/

open Finset Jellium.Fock Jellium.Boxes

noncomputable section

namespace Jellium.Root.Ansatz

variable {G F : Type*} [AddCommGroup G] [Fintype G] [DecidableEq G] [NormedAddCommGroup F]
  [InnerProductSpace ℂ F] [CompleteSpace F] (C : Ansatz G F) (q : G) (y z : G → ℝ) {K : Constants}
  {M : ℝ}

/-- The hop with the momentum `q` and the amplitudes `y` only creates pairs. -/
def Excites : Prop := ∀ k, y k ≠ 0 → C.pairs q k ≠ 0

/-- The hop with the momentum `q` and the amplitudes `z` only moves an excited electron, or a
hole. -/
def Scatters : Prop := ∀ k, z k ≠ 0 → C.sea k = C.sea (k - q) ∧ C.shell k = C.shell (k - q)

theorem weighted_eq : C.weighted C.I y q = C.τ * (∑ k, C.pairs q k * y k) * C.noise q := by
  simp only [Gas.weighted, byElectron_eq, Gas.pairs, mul_right_comm _ (y _)]

theorem electrons_nonneg (k) : 0 ≤ C.electrons C.I k :=
  C.electrons_eq k ▸ sum_nonneg fun q _ => mul_nonneg (C.rate_pos q).le (C.pairs_nonneg ..)

variable [FiniteDimensional ℂ F]

/-- Creating a pair gives at most `M` times its weight in the sea. -/
def HasFactor (M : ℝ) : Prop := ∀ q y, C.Excites q y → C.weight (hop C.c q y) ≤ M * ∑ k, y k ^ 2

variable {C q y z}

omit [FiniteDimensional ℂ F] in
theorem Excites.raises (h : C.Excites q y) : Raises C.D.N 1 (hop C.c q y) :=
  raises_hop C.car fun k ne => by simp [(C.pairs_cases k q).resolve_left (h k ne)]

omit [FiniteDimensional ℂ F] in
theorem Scatters.raises (h : C.Scatters q z) : Raises C.D.N 0 (hop C.c q z) :=
  raises_hop C.car fun k ne => by simp [h k ne]

omit [Fintype G] [FiniteDimensional ℂ F] in
/-- A scattered density wave is still a pair. -/
theorem Scatters.excites (hz : C.Scatters q z) (p : G) :
    C.Excites (q + p) fun k => z k * C.pairs p (k - q) - C.pairs p k * z (k - p) := fun k => by
  --> ⊢ (fun k => z k * C.pairs p (k - q) - C.pairs p k * z (k - p)) k ≠ 0 → C.pairs (q + p) k ≠ 0
  obtain ⟨a, b⟩ := And.intro (hz k) (hz (k - p))
  --> a : z k ≠ 0 → C.sea k = C.sea (k - q) ∧ C.shell k = C.shell (k - q)
  --> b : z (k - p) ≠ 0 → C.sea (k - p) = C.sea (k - p - q) ∧ C.shell (k - p) = C.shell (k - p - q)
  simp only [Gas.pairs, ← sub_sub, sub_right_comm k p] at b ⊢
  --> b : z (k - p) ≠ 0 → C.sea (k - p) = C.sea (k - q - p) ∧ C.shell (k - p) = C.shell (k - q - p)
  --> ⊢ z k * (C.shell (k - q) * C.sea (k - q - p)) - C.shell k * C.sea (k - p) * z (k - p) ≠ 0 → C.shell k * C.sea (k - q - p) ≠ 0
  grind

/-- The variance of an operator that scatters. Its commutators with the waves create pairs. -/
theorem HasFactor.spread_le (h : C.HasFactor M) (hz : C.Scatters q z) :
    C.D.spread (hop C.c q z) ≤
      M * ∑ p, C.τ * C.noise p * ∑ k, (z k * C.pairs p (k - q) - C.pairs p k * z (k - p)) ^ 2 := by
  grw [C.spread_le hz.raises (by simp), mul_sum]
  --> ⊢ ∑ q_1, C.τ * C.noise q_1 * C.weight (hop C.c q z * C.wave q_1 - C.wave q_1 * hop C.c q z) ≤ ∑ i, M * (C.τ * C.noise i * ∑ k, (z k * C.pairs i (k - q) - C.pairs i k * z (k - i)) ^ 2)
  refine sum_le_sum fun p _ => ?_
  --> p : G;  x✝ : p ∈ univ
  --> ⊢ C.τ * C.noise p * C.weight (hop C.c q z * C.wave p - C.wave p * hop C.c q z) ≤ M * (C.τ * C.noise p * ∑ k, (z k * C.pairs p (k - q) - C.pairs p k * z (k - p)) ^ 2)
  rw [mul_left_comm, wave, hop_commutator _ _ _ _ C.car]
  --> ⊢ C.τ * C.noise p * C.weight (hop C.c (q + p) fun k => z k * C.pairs p (k - q) - C.pairs p k * z (k - p)) ≤ C.τ * C.noise p * (M * …)
  exact mul_le_mul_of_nonneg_left (h _ _ (hz.excites p)) (C.rate_pos p).le

/-- The commutators of a destroyed pair fluctuate only where an electron and a hole are present. -/
theorem HasFactor.sum_spread_le (h : C.HasFactor M) (pos : 0 ≤ M) (hy : C.Excites q y) :
    ∑ p, C.τ * C.noise p *
        C.D.spread (star (hop C.c q y) * C.wave p - C.wave p * star (hop C.c q y)) ≤
      4 * M * ∑ k, y k ^ 2 * C.electrons C.I k * C.holes C.I (k - q) := by
  -- Two waves create two pairs, and the hop destroys one member of each.
  let t (p r) := ∑ k, (C.pairs p k * y (k - p + q) * C.pairs r (k - p + q)) ^ 2
  have each (p) : C.D.spread (star (hop C.c q y) * C.wave p - C.wave p * star (hop C.c q y)) ≤
      M * ∑ r, C.τ * C.noise r * (2 * (t p r + t r p)) := by
    rw [star_hop, wave, hop_commutator _ _ _ _ C.car, neg_add_eq_sub]
    --> ⊢ C.D.spread (hop C.c (p - q) fun k => y (k + q) * C.pairs p (k - -q) - C.pairs p k * y (k - p + q)) ≤ …
    refine (h.spread_le fun k => ?_).trans ?_
    --> k : G  ⊢ … ≠ 0 → C.sea k = C.sea (k - (p - q)) ∧ C.shell k = C.shell (k - (p - q))
    · have kinds (k) := fun ne => (C.pairs_cases (k + q) q).resolve_left (hy _ ne)
      --> kinds : ∀ (k : G), y (k + q) ≠ 0 → C.pairs q (k + q) = 1 ∧ C.shell (k + q) = 1 ∧ C.sea (k + q) = 0 ∧ C.shell (k + q - q) = 0 ∧ C.sea (k + q - q) = 1
      have other := C.pairs_cases (k + q) p
      --> other : C.pairs p (k + q) = 0 ∨ C.pairs p (k + q) = 1 ∧ C.shell (k + q) = 1 ∧ C.sea (k + q) = 0 ∧ C.shell (k + q - p) = 0 ∧ C.sea (k + q - p) = 1
      simp only [add_sub_cancel_right, sub_neg_eq_add, ← sub_add,
        add_sub_right_comm k q p] at kinds other ⊢
      --> kinds : ∀ (k : G), y (k + q) ≠ 0 → C.pairs q (k + q) = 1 ∧ C.shell (k + q) = 1 ∧ C.sea (k + q) = 0 ∧ C.shell k = 0 ∧ C.sea k = 1
      --> other : C.pairs p (k + q) = 0 ∨ C.pairs p (k + q) = 1 ∧ C.shell (k + q) = 1 ∧ C.sea (k + q) = 0 ∧ C.shell (k - p + q) = 0 ∧ C.sea (k - p + q) = 1
      --> ⊢ y (k + q) * C.pairs p (k + q) - C.pairs p k * y (k - p + q) ≠ 0 → C.sea k = C.sea (k - p + q) ∧ C.shell k = C.shell (k - p + q)
      grind [kinds k, kinds (k - p), C.pairs_cases k p]
    --> ⊢ M * ∑ p_1, C.τ * C.noise p_1 * ∑ k, ((y (k + q) * C.pairs p (k - -q) - C.pairs p k * y (k - p + q)) * C.pairs p_1 (k - (p - q)) - C.pairs p_1 k * (y (k - p_1 + q) * C.pairs p (k - p_1 - -q) - C.pairs p (k - p_1) * y (k - p_1 - p + q))) ^ 2 ≤ …
    gcongr with r; /-> r : G;  a✝ : r ∈ univ  ⊢ 0 ≤ C.τ * C.noise r -/ exact (C.rate_pos r).le
    --> r : G;  a✝ : r ∈ univ
    --> ⊢ ∑ k, (… * C.pairs r (k - (p - q)) - C.pairs r k * (y (k - r + q) * C.pairs p (k - r - -q) - C.pairs p (k - r) * y (k - r - p + q))) ^ 2 ≤ 2 * (t p r + t r p)
    rw [← sum_add_distrib, mul_sum]
    --> ⊢ … ≤ ∑ i, 2 * ((C.pairs p i * y (i - p + q) * C.pairs r (i - p + q)) ^ 2 + (C.pairs r i * y (i - r + q) * C.pairs p (i - r + q)) ^ 2)
    refine sum_le_sum fun k _ => add_sq_le.trans_eq' (sq_eq_sq_iff_eq_or_eq_neg.2 (.inr ?_))
    --> k : G;  x✝ : k ∈ univ
    --> ⊢ C.pairs p k * y (k - p + q) * C.pairs r (k - p + q) + C.pairs r k * y (k - r + q) * C.pairs p (k - r + q) = -…
    simp only [sub_neg_eq_add, ← sub_add, add_sub_right_comm k q p, Gas.pairs]
    grind [C.kinds (k - r), C.kinds (k - p + q)]
  -- The two orders give the same sum.
  have total : ∑ k, y k ^ 2 * C.electrons C.I k * C.holes C.I (k - q) =
      ∑ p, ∑ r, C.τ * C.noise p * (C.τ * C.noise r) * t p r := by
    simp only [electrons_eq, holes_eq, t, mul_sum, sum_mul]
    --> ⊢ ∑ x, ∑ x_1, ∑ i, y x ^ 2 * (C.τ * C.noise i * C.pairs i x) * (C.τ * C.noise x_1 * C.pairs x_1 (x - q + x_1)) = ∑ x, ∑ x_1, ∑ i, C.τ * C.noise x * (C.τ * C.noise x_1) * (C.pairs x i * y (i - x + q) * C.pairs x_1 (i - x + q)) ^ 2
    rw [← sum_comm_cycle]
    --> ⊢ ∑ x, ∑ y_1, ∑ z, y z ^ 2 * (C.τ * C.noise y_1 * C.pairs y_1 z) * (C.τ * C.noise x * C.pairs x (z - q + x)) = …
    congr! 2 with p _ r
    --> p : G;  a✝¹ : p ∈ univ;  r : G;  a✝ : r ∈ univ
    --> ⊢ ∑ z, y z ^ 2 * (C.τ * C.noise r * C.pairs r z) * (C.τ * C.noise p * C.pairs p (z - q + p)) = ∑ i, C.τ * C.noise p * (C.τ * C.noise r) * (C.pairs p i * y (i - p + q) * C.pairs r (i - p + q)) ^ 2
    exact Fintype.sum_equiv ((Equiv.subRight q).trans (.addRight p)) _ _
      fun k => by simp [mul_pow]; /-> k : G  ⊢ y k ^ 2 * (C.τ * C.noise r * C.pairs r k) * (C.τ * C.noise p * C.pairs p (k - q + p)) = C.τ * C.noise p * (C.τ * C.noise r) * (C.pairs p (k - q + p) * y k ^ 2 * C.pairs r k) -/ ring
  grw [sum_le_sum fun p _ => mul_le_mul_of_nonneg_left (each p) (C.rate_pos p).le,
    ← add_self_div_two (∑ k, y k ^ 2 * _ * _), congr($total + $(total.trans sum_comm))]
  --> ⊢ ∑ i, C.τ * C.noise i * (M * ∑ r, C.τ * C.noise r * (2 * (t i r + t r i))) ≤ 4 * M * ((∑ p, ∑ r, C.τ * C.noise p * (C.τ * C.noise r) * t p r + ∑ y, ∑ x, C.τ * C.noise x * (C.τ * C.noise y) * t x y) / 2)
  simp only [← sum_add_distrib, sum_div, mul_sum]
  --> ⊢ ∑ x, ∑ i, C.τ * C.noise x * (M * (C.τ * C.noise i * (2 * (t x i + t i x)))) ≤ ∑ x, ∑ i, 4 * M * ((C.τ * C.noise x * (C.τ * C.noise i) * t x i + C.τ * C.noise i * (C.τ * C.noise x) * t i x) / 2)
  exact le_of_eq (by congr! 2; /-> a✝¹ : x✝¹ ∈ univ;  a✝ : x✝ ∈ univ  ⊢ C.τ * C.noise x✝¹ * (M * (C.τ * C.noise x✝ * (2 * (t x✝¹ x✝ + t x✝ x✝¹)))) = 4 * M * ((C.τ * C.noise x✝¹ * (C.τ * C.noise x✝) * t x✝¹ x✝ + C.τ * C.noise x✝ * (C.τ * C.noise x✝¹) * t x✝ x✝¹) / 2) -/ ring)

variable (W : C.IsWeak C.I K)
include W

/-- There are few pairs to destroy. We apply Cauchy and Schwarz with the weight `f`. -/
theorem HasFactor.weight_star_le_weighted (h : C.HasFactor M) (pos : 0 ≤ M) (hy : C.Excites q y)
    {f : G → ℝ} (hf : ∀ k, 0 < f k) :
    C.weight (star (hop C.c q y)) ≤
      C.weighted C.I f q * ∑ k, y k ^ 2 / f k +
        4 * M * K.holes * ∑ k, y k ^ 2 * C.electrons C.I k := by
  -- Use Poincaré's inequality, and split each commutator into its mean and its fluctuation.
  have parts (O) : C.weight O = ‖C.D.mean O‖ ^ 2 + C.D.spread O := by simp [Noise.spread_eq, weight]
  grw [C.weight_le (hy.raises.star C.D.charge.real) (by simp)]
  --> ⊢ ∑ q_1, C.τ * C.noise q_1 * C.weight (star (hop C.c q y) * C.wave q_1 - C.wave q_1 * star (hop C.c q y)) ≤ …
  simp only [parts, mul_add, sum_add_distrib]
  --> ⊢ ∑ x, C.τ * C.noise x * ‖C.D.mean (star (hop C.c q y) * C.wave x - C.wave x * star (hop C.c q y))‖ ^ 2 + ∑ x, C.τ * C.noise x * C.D.spread (star (hop C.c q y) * C.wave x - C.wave x * star (hop C.c q y)) ≤ …
  refine add_le_add ?_ ((h.sum_spread_le pos hy).trans ?_)
  swap
  --> ⊢ 4 * M * ∑ k, y k ^ 2 * C.electrons C.I k * C.holes C.I (k - q) ≤ …
  · rw [mul_assoc _ K.holes, mul_comm K.holes, sum_mul]
    --> ⊢ … ≤ 4 * M * ∑ i, y i ^ 2 * C.electrons C.I i * K.holes
    gcongr with k
    --> k : G;  a✝ : k ∈ univ  ⊢ 0 ≤ y k ^ 2 * C.electrons C.I k
    exacts [mul_nonneg (sq_nonneg _) (C.electrons_nonneg k), (W.holes _).le]
  -- Only the wave with the same momentum gives a mean.
  --> ⊢ ∑ x, C.τ * C.noise x * ‖C.D.mean (star (hop C.c q y) * C.wave x - C.wave x * star (hop C.c q y))‖ ^ 2 ≤ C.weighted C.I f q * ∑ k, y k ^ 2 / f k
  simp only [star_hop, wave, hop_commutator _ _ _ _ C.car, mean_hop, Complex.norm_real,
    Real.norm_eq_abs, sq_abs, neg_add_eq_zero]
  --> ⊢ ∑ x, C.τ * C.noise x * (if q = x then ∑ k, (y (k + q) * C.pairs x (k - -q) - C.pairs x k * y (k - x + q)) * C.occupation k else 0) ^ 2 ≤ …
  rw [Fintype.sum_eq_single q fun p ne => by simp [ne.symm], weighted_eq,
    mul_right_comm C.τ (∑ _, _), mul_assoc _ (∑ _, _)]
  --> ⊢ C.τ * C.noise q * (if q = q then ∑ k, (y (k + q) * C.pairs q (k - -q) - C.pairs q k * y (k - q + q)) * C.occupation k else 0) ^ 2 ≤ C.τ * C.noise q * ((∑ x, C.pairs q x * f x) * ∑ k, y k ^ 2 / f k)
  refine mul_le_mul_of_nonneg_left ?_ (C.rate_pos q).le
  --> ⊢ … ≤ (∑ x, C.pairs q x * f x) * ∑ k, y k ^ 2 / f k
  calc _ = (∑ k, C.pairs q k * (C.occupation (k - q) - C.occupation k) * y k) ^ 2 := by
        simp only [ite_true, mul_sub, sub_mul, sum_sub_distrib]
        --> ⊢ (∑ x, y (x + q) * C.pairs q (x - -q) * C.occupation x - ∑ x, C.pairs q x * y (x - q + q) * C.occupation x) ^ 2 = (∑ x, C.pairs q x * C.occupation (x - q) * y x - ∑ x, C.pairs q x * C.occupation x * y x) ^ 2
        rw [← sum_shift q fun k => _ * C.occupation (k - q) * _]; /-> ⊢ … = (∑ q_1, C.pairs q (q_1 + q) * C.occupation (q_1 + q - q) * y (q_1 + q) - …) ^ 2 -/ congr! 3 <;> simp <;> ring
    _ ≤ _ := sum_sq_le_sum_mul_sum_of_sq_le_mul _
      (fun k _ => mul_nonneg (C.pairs_nonneg ..) (hf k).le) (fun k _ => by positivity [hf k])
      fun k _ => by
        --> k : G;  x✝ : k ∈ univ
        --> ⊢ (C.pairs q k * (C.occupation (k - q) - C.occupation k) * y k) ^ 2 ≤ C.pairs q k * f k * (y k ^ 2 / f k)
        rw [mul_pow, mul_pow, pairs_sq, mul_assoc _ (f k), mul_div_cancel₀ _ (hf k).ne']
        --> ⊢ C.pairs q k * (C.occupation (k - q) - C.occupation k) ^ 2 * y k ^ 2 ≤ C.pairs q k * y k ^ 2
        gcongr
        --> ⊢ C.pairs q k * (C.occupation (k - q) - C.occupation k) ^ 2 ≤ C.pairs q k
        exact mul_le_of_le_one_right (C.pairs_nonneg ..)
          (by nlinarith [C.occupation_mem k, C.occupation_mem (k - q)])

/-- There are few pairs to destroy: the quanta of the same momentum, and the chance meetings of an
electron and a hole. -/
theorem HasFactor.weight_star_le (h : C.HasFactor M) (pos : 0 ≤ M) (hy : C.Excites q y) :
    C.weight (star (hop C.c q y)) ≤
      C.quanta C.I q * ∑ k, y k ^ 2 + 4 * M * K.holes * ∑ k, y k ^ 2 * C.electrons C.I k := by
  simpa [Gas.weighted, Gas.quanta, Gas.free] using
    h.weight_star_le_weighted W pos hy fun _ => one_pos

/-- **Pairs have nearly their free norms.** -/
theorem hasFactor : C.HasFactor K.factor := by
  obtain ⟨⟨_, -⟩, _, _, small, -⟩ := W.valid
  -- Some factor will do, since the dimension is finite.
  --> electrons✝ : 0 < K.electrons;  holes✝ : 0 < K.holes;  small : 4 * K.holes * K.electrons < 1
  --> left✝ : 0 < K.quanta
  obtain ⟨M, le⟩ := Finite.exists_le fun q => ∑ k, C.weight (star (C.c k) * C.c (k - q))
  --> M : ℝ;  le : ∀ (i : G), ∑ k, C.weight (star (C.c k) * C.c (k - i)) ≤ M
  have pos := W.valid.factor
  --> pos : 0 ≤ K.factor
  have better (j : ℕ) : C.HasFactor (K.factor + (4 * K.holes * K.electrons) ^ j * |M|) := by
    induction j with intro q y hy
    | zero =>
      --> q : G;  y : G → ℝ;  hy : C.Excites q y
      --> ⊢ C.weight (hop C.c q y) ≤ (K.factor + (4 * K.holes * K.electrons) ^ 0 * |M|) * ∑ k, y k ^ 2
      grw [← pos, ← le_abs_self, ← le q, weight, hop, map_sum, norm_sum_le]
      --> ⊢ (∑ i, ‖C.D.act (↑(y i) • (star (C.c i) * C.c (i - q)))‖) ^ 2 ≤ (0 + (4 * K.holes * K.electrons) ^ 0 * ∑ k, C.weight (star (C.c k) * C.c (k - q))) * ∑ k, y k ^ 2
      simp only [map_smul, norm_smul]
      --> ⊢ (∑ x, ‖↑(y x)‖ * ‖C.D.act (star (C.c x) * C.c (x - q))‖) ^ 2 ≤ …
      grw [sum_mul_sq_le_sq_mul_sq]
      --> ⊢ (∑ i, ‖↑(y i)‖ ^ 2) * ∑ i, ‖C.D.act (star (C.c i) * C.c (i - q))‖ ^ 2 ≤ …
      simp [weight, mul_comm]
    -- And each one gives a better one.
    | succ j ih =>
      --> ih : C.HasFactor (K.factor + (4 * K.holes * K.electrons) ^ j * |M|);  q : G;  y : G → ℝ
      --> hy : C.Excites q y
      --> ⊢ C.weight (hop C.c q y) ≤ (K.factor + (4 * K.holes * K.electrons) ^ (j + 1) * |M|) * ∑ k, y k ^ 2
      grw [weight_hop, ih.weight_star_le W (by positivity) hy, (W.quanta q).le, (W.electrons _).le,
        (C.occupation_mem _).2, ← (C.occupation_mem _).1]
      --> ⊢ K.quanta * ∑ k, y k ^ 2 + 4 * (K.factor + (4 * K.holes * K.electrons) ^ j * |M|) * K.holes * ∑ k, y k ^ 2 * K.electrons + ∑ k, y k ^ 2 * (1 - 0) ≤ …
      simp only [← sum_mul]
      --> ⊢ K.quanta * ∑ k, y k ^ 2 + … * ((∑ k, y k ^ 2) * K.electrons) + (∑ k, y k ^ 2) * (1 - 0) ≤ …
      have fixed : K.factor * _ = _ := div_mul_cancel₀ _ (sub_pos.2 small).ne'
      --> fixed : K.factor * (1 - 4 * K.holes * K.electrons) = 1 + K.quanta
      linear_combination -(∑ k, y k ^ 2) * fixed
  intro q y hy
  --> q : G;  y : G → ℝ;  hy : C.Excites q y  ⊢ C.weight (hop C.c q y) ≤ K.factor * ∑ k, y k ^ 2
  simpa using ge_of_tendsto'
    ((((tendsto_pow_atTop_nhds_zero_of_lt_one (by positivity) small).mul_const |M|).const_add
      K.factor).mul_const _) (better · q y hy)

/-- Most of the excess comes from the quanta of the same momentum. -/
theorem Excites.weight_le (hy : C.Excites q y) {f : G → ℝ} (hf : ∀ k, 0 < f k) :
    C.weight (hop C.c q y) ≤ ∑ k, y k ^ 2 * (K.incoherent + C.weighted C.I f q / f k) := by
  obtain ⟨pos, _⟩ := And.intro W.valid.factor W.valid.holes
  --> pos : 0 ≤ K.factor;  right✝ : 0 < K.holes
  grw [weight_hop, (hasFactor W).weight_star_le_weighted W pos hy hf, (W.electrons _).le,
    (C.occupation_mem _).2, ← (C.occupation_mem _).1]
  --> ⊢ C.weighted C.I f q * ∑ k, y k ^ 2 / f k + 4 * K.factor * K.holes * ∑ k, y k ^ 2 * K.electrons + ∑ k, y k ^ 2 * (1 - 0) ≤ …
  simp only [mul_sum, ← sum_add_distrib, Constants.incoherent]
  --> ⊢ ∑ x, (C.weighted C.I f q * (y x ^ 2 / f x) + 4 * K.factor * K.holes * (y x ^ 2 * K.electrons) + y x ^ 2 * (1 - 0)) ≤ ∑ k, y k ^ 2 * (1 + 4 * K.factor * K.holes * K.electrons + C.weighted C.I f q / f k)
  exact le_of_eq (by congr! 1; /-> a✝ : x✝ ∈ univ  ⊢ C.weighted C.I f q * (y x✝ ^ 2 / f x✝) + 4 * K.factor * K.holes * (y x✝ ^ 2 * K.electrons) + y x✝ ^ 2 * (1 - 0) = y x✝ ^ 2 * (… + C.weighted C.I f q / f x✝) -/ ring)

end Jellium.Root.Ansatz

end

end Jellium.Upper.Root.Pairs

section Jellium.Upper.Root.Charges

/-!
# The charges of the excitations

One part of the density only moves excited electrons and holes. Its correlation between the spins
costs energy. By Cauchy's matrix, each move contributes at most the geometric mean of its own rate
and that of its reverse. This leaves the attraction within a pair as it is.

The positive function `f` is our guess of the square root of the occupations, so that the move from
`k` to `l` gets the weight `f l / f k`. The result is `charges_le`, and `sum_scattering` turns it
into an energy.
-/

open Finset Jellium.Fock Jellium.Boxes

noncomputable section

namespace Jellium.Root.Ansatz

variable {G F : Type*} [AddCommGroup G] [Fintype G] [DecidableEq G] [NormedAddCommGroup F]
  [InnerProductSpace ℂ F] [CompleteSpace F] (C : Ansatz G F) (K : Constants) (f : G → ℝ) (q p k : G)

/-- This is 1 if an excited electron can move from `k - q` to `k`, or a hole the other way. -/
def moves : ℝ := C.shell k * C.shell (k - q) + C.sea k * C.sea (k - q)

omit [Fintype G] in
theorem scatters_moves : C.Scatters q (C.moves q) := fun k => by
  --> ⊢ C.moves q k ≠ 0 → C.sea k = C.sea (k - q) ∧ C.shell k = C.shell (k - q)
  grind [moves, C.kinds k, C.kinds (k - q)]

/-- We weigh the moves of electrons with the inverse of this, and leave those of holes alone. -/
def ratio : ℝ := (if C.sea (k - q) = 0 then f (k - q) else 1) / if C.sea k = 0 then f k else 1

/-- The weighted square of the amplitude with which the wave `p`, scattered by `q`, has its electron
at `k`. Either the electron or the hole has moved, and the two ways interfere. -/
def scattered : ℝ :=
  C.pairs p (k - q) * C.shell k * (f k / f (k - q)) + C.pairs p k * C.sea (k - q - p) -
    C.pairs p k * C.pairs p (k - q) * (4 * f k / (f k + f (k - q)))

/-- What the charges may add to the variance of the density. -/
def scattering : ℝ :=
  ∑ p, (C.τ * C.noise p * K.incoherent * ∑ k, C.scattered f q p k +
    2 * C.weighted C.I (fun k => (f k)⁻¹) p * C.weighted C.I f (q + p))

theorem element_eq_sum (f g : G → ℝ) :
    element C.τ f g C.potential = ∑ q, ∑ k, C.τ ^ 2 * C.potential q * (f k * g (k - q)) := by
  rw [sum_comm]
  --> ⊢ element C.τ f g C.potential = ∑ y, ∑ x, C.τ ^ 2 * C.potential x * (f y * g (y - x))
  simp only [element, convolve, perVolume, mul_sum]
  --> ⊢ ∑ x, ∑ i, C.τ * (f x * (C.τ * (C.potential i * g (x - i)))) = …
  congr! 2
  --> x✝¹ : G;  a✝¹ : x✝¹ ∈ univ;  x✝ : G;  a✝ : x✝ ∈ univ
  --> ⊢ C.τ * (f x✝¹ * (C.τ * (C.potential x✝ * g (x✝¹ - x✝)))) = C.τ ^ 2 * C.potential x✝ * (f x✝¹ * g (x✝¹ - x✝))
  ring

variable {C K f} (hf : ∀ k, 0 < f k)
include hf

/-- The electrostatic energy of one density wave: that of its electron, of its hole, and of both.
The last doesn't depend on `f`. -/
theorem wave_energy (even : ∀ q, C.potential (-q) = C.potential q) :
    ∑ k, ∑ q, C.τ ^ 2 * C.potential q * C.scattered f q p k =
      C.τ * ∑ k, C.pairs p k * (C.field C.I (fun l => C.shell l * f l) k * (f k)⁻¹) +
        C.τ * ∑ k, C.pairs p k * C.field C.I C.sea (k - p) - 2 * C.attraction C.I p := by
  -- A move and its reverse feel the same potential, and their weights in the attraction add up to a
  -- constant.
  have reverse (t : G → G → ℝ) : ∑ k, ∑ q, C.τ ^ 2 * C.potential q * t k (k - q) =
      ∑ k, ∑ q, C.τ ^ 2 * C.potential q * t (k - q) k := by
    rw [sum_comm, ← sum_opposite, eq_comm, sum_comm, eq_comm]
    --> ⊢ ∑ q, ∑ x, C.τ ^ 2 * C.potential (-q) * t x (x - -q) = ∑ y, ∑ x, C.τ ^ 2 * C.potential y * t (x - y) x
    congr! 1 with q
    --> q : G;  a✝ : q ∈ univ
    --> ⊢ ∑ x, C.τ ^ 2 * C.potential (-q) * t x (x - -q) = ∑ x, C.τ ^ 2 * C.potential q * t (x - q) x
    exact Fintype.sum_equiv (.addRight q) _ _ (by simp [even])
  rw [← sub_eq_zero, ← sub_eq_zero.2 (reverse fun k l =>
    C.pairs p l * (C.shell k * (f k / f l) - 2 * f k / (f k + f l) * C.pairs p k))]
  --> ⊢ … - (… - 2 * C.attraction C.I p) = ∑ k, ∑ q, C.τ ^ 2 * C.potential q * (C.pairs p (k - q) * (C.shell k * (f k / f (k - q)) - 2 * f k / (f k + f (k - q)) * C.pairs p k)) - ∑ k, ∑ q, C.τ ^ 2 * C.potential q * (C.pairs p k * (C.shell (k - q) * (f (k - q) / f k) - 2 * f (k - q) / (f (k - q) + f k) * C.pairs p (k - q)))
  simp only [Gas.attraction, Gas.field, convolve, perVolume, mul_sum, sum_mul, ← sum_add_distrib,
    ← sum_sub_distrib]
  congr! 2 with k _ q
  --> k : G;  a✝¹ : k ∈ univ;  q : G;  a✝ : q ∈ univ
  --> ⊢ … - (C.τ * (C.pairs p k * (C.τ * (C.potential q * (C.shell (k - q) * f (k - q))) * (f k)⁻¹)) + C.τ * (C.pairs p k * (C.τ * (C.potential q * C.sea (k - p - q)))) - 2 * (C.τ * (C.pairs p k * (C.τ * (C.potential q * C.pairs p (k - q)))))) = … - …
  obtain ⟨_, _⟩ := And.intro (hf k) (hf (k - q))
  --> left✝ : 0 < f k;  right✝ : 0 < f (k - q)
  rw [scattered, sub_right_comm k p]; /-> ⊢ C.τ ^ 2 * C.potential q * (C.pairs p (k - q) * C.shell k * (f k / f (k - q)) + C.pairs p k * C.sea (k - q - p) - C.pairs p k * C.pairs p (k - q) * (4 * f k / (f k + f (k - q)))) - (… + C.τ * (C.pairs p k * (C.τ * (C.potential q * C.sea (k - q - p)))) - …) = … -/ field

/-- Summed with the potential, the variances give `Gas.charges`. The sums over the waves are our
bounds on the occupations. -/
theorem sum_scattering (even : ∀ q, C.potential (-q) = C.potential q) :
    C.τ ^ 2 * ∑ q, C.potential q * C.scattering K f q = C.charges C.I K f := by
  simp only [scattering, mul_add, sum_add_distrib]
  --> ⊢ C.τ ^ 2 * ∑ x, C.potential x * ∑ x_1, C.τ * C.noise x_1 * K.incoherent * ∑ k, C.scattered f x x_1 k + C.τ ^ 2 * ∑ x, C.potential x * ∑ x_1, 2 * C.weighted C.I (fun k => (f k)⁻¹) x_1 * C.weighted C.I f (x + x_1) = C.charges C.I K f
  refine congrArg₂ _ ?_ ?_; swap
  --> ⊢ … = 2 * C.I fun q => C.weighted C.I (fun k => (f k)⁻¹) q * C.field C.I (C.weighted C.I f) q
  · rw [← sum_opposite]
    --> ⊢ C.τ ^ 2 * ∑ q, C.potential (-q) * ∑ x, 2 * C.weighted C.I (fun k => (f k)⁻¹) x * C.weighted C.I f (-q + x) = …
    simp only [Gas.field, convolve, perVolume, mul_sum, even, neg_add_eq_sub]
    --> ⊢ ∑ x, ∑ i, C.τ ^ 2 * (C.potential x * (2 * C.weighted C.I (fun k => (f k)⁻¹) i * C.weighted C.I f (i - x))) = ∑ x, ∑ i, 2 * (C.τ * (C.weighted C.I (fun k => (f k)⁻¹) x * (C.τ * (C.potential i * C.weighted C.I f (x - i)))))
    rw [sum_comm]; congr! 2; /-> x✝¹ : G;  a✝¹ : x✝¹ ∈ univ;  x✝ : G;  a✝ : x✝ ∈ univ  ⊢ C.τ ^ 2 * (C.potential x✝ * (2 * C.weighted C.I (fun k => (f k)⁻¹) x✝¹ * C.weighted C.I f (x✝¹ - x✝))) = 2 * (C.τ * (C.weighted C.I (fun k => (f k)⁻¹) x✝¹ * (C.τ * (C.potential x✝ * C.weighted C.I f (x✝¹ - x✝))))) -/ ring
  --> ⊢ … = K.incoherent * (((C.I fun k => C.electrons C.I k * (C.field C.I (fun l => C.shell l * f l) k * (f k)⁻¹)) + C.I fun k => C.holes C.I k * C.field C.I C.sea k) - 2 * C.I fun q => C.attraction C.I q * C.noise q)
  convert congr(K.incoherent * ∑ p, C.τ * C.noise p * $(wave_energy p hf even)) using 1
  --> ⊢ … = K.incoherent * ∑ p, C.τ * C.noise p * ∑ k, ∑ q, C.τ ^ 2 * C.potential q * C.scattered f q p k
  · simp only [mul_sum]; rw [← sum_comm_cycle]; congr! 3; /-> x✝² : G;  a✝² : x✝² ∈ univ;  x✝¹ : G;  a✝¹ : x✝¹ ∈ univ;  x✝ : G;  a✝ : x✝ ∈ univ  ⊢ C.τ ^ 2 * (C.potential x✝ * (C.τ * C.noise x✝² * K.incoherent * C.scattered f x✝ x✝² x✝¹)) = K.incoherent * (C.τ * C.noise x✝² * (C.τ ^ 2 * C.potential x✝ * C.scattered f x✝ x✝² x✝¹)) -/ ring
  --> ⊢ … = K.incoherent * ∑ p, C.τ * C.noise p * (C.τ * ∑ k, C.pairs p k * (C.field C.I (fun l => C.shell l * f l) k * (f k)⁻¹) + C.τ * ∑ k, C.pairs p k * C.field C.I C.sea (k - p) - 2 * C.attraction C.I p)
  simp only [perVolume, electrons_eq, holes_eq, mul_add, mul_sub, sum_add_distrib, sum_sub_distrib,
    mul_sum, sum_mul]
  refine congr($(?_) + $(?_) - $(?_))
  --> ⊢ ∑ x, ∑ i, K.incoherent * (C.τ * (C.τ * C.noise i * C.pairs i x * (C.field C.I (fun l => C.shell l * f l) x * (f x)⁻¹))) = ∑ x, ∑ i, K.incoherent * (C.τ * C.noise x * (C.τ * (C.pairs x i * (C.field C.I (fun l => C.shell l * f l) i * (f i)⁻¹))))
  · rw [sum_comm]; congr! 2; /-> x✝¹ : G;  a✝¹ : x✝¹ ∈ univ;  x✝ : G;  a✝ : x✝ ∈ univ  ⊢ K.incoherent * (C.τ * (C.τ * C.noise x✝¹ * C.pairs x✝¹ x✝ * (C.field C.I (fun l => C.shell l * f l) x✝ * (f x✝)⁻¹))) = K.incoherent * (C.τ * C.noise x✝¹ * (C.τ * (C.pairs x✝¹ x✝ * (C.field C.I (fun l => C.shell l * f l) x✝ * (f x✝)⁻¹)))) -/ ring
  --> ⊢ ∑ x, ∑ i, K.incoherent * (C.τ * (C.τ * C.noise i * C.pairs i (x + i) * C.field C.I C.sea x)) = ∑ x, ∑ i, K.incoherent * (C.τ * C.noise x * (C.τ * (C.pairs x i * C.field C.I C.sea (i - x))))
  · rw [sum_comm]; congr! 1 with p
    --> p : G;  a✝ : p ∈ univ
    --> ⊢ ∑ x, K.incoherent * (C.τ * (C.τ * C.noise p * C.pairs p (x + p) * C.field C.I C.sea x)) = ∑ i, K.incoherent * (C.τ * C.noise p * (C.τ * (C.pairs p i * C.field C.I C.sea (i - p))))
    exact Fintype.sum_equiv (.addRight p) _ _ fun k => by
      --> k : G
      --> ⊢ K.incoherent * (C.τ * (C.τ * C.noise p * C.pairs p (k + p) * C.field C.I C.sea k)) = K.incoherent * (C.τ * C.noise p * (C.τ * (C.pairs p ((Equiv.addRight p) k) * C.field C.I C.sea ((Equiv.addRight p) k - p))))
      simp only [Equiv.coe_addRight, add_sub_cancel_right]; /-> ⊢ … = K.incoherent * (C.τ * C.noise p * (C.τ * (C.pairs p (k + p) * C.field C.I C.sea k))) -/ ring
  --> ⊢ ∑ i, K.incoherent * (2 * (C.τ * (C.attraction C.I i * C.noise i))) = ∑ i, K.incoherent * (C.τ * C.noise i * (2 * C.attraction C.I i))
  · congr! 1; /-> x✝ : G;  a✝ : x✝ ∈ univ  ⊢ K.incoherent * (2 * (C.τ * (C.attraction C.I x✝ * C.noise x✝))) = K.incoherent * (C.τ * C.noise x✝ * (2 * C.attraction C.I x✝)) -/ ring

/-- For the few quanta in the final wave, we drop the interference. -/
theorem sum_scattered_le :
    ∑ k, C.scattered f q p k / f k ≤ 2 * ∑ k, C.pairs p k * (f k)⁻¹ := by
  rw [two_mul]
  --> ⊢ ∑ k, C.scattered f q p k / f k ≤ ∑ k, C.pairs p k * (f k)⁻¹ + ∑ k, C.pairs p k * (f k)⁻¹
  nth_rw 1 [← (Equiv.subRight q).sum_comp fun k => C.pairs p k * _]
  --> ⊢ ∑ k, C.scattered f q p k / f k ≤ ∑ i, C.pairs p ((Equiv.subRight q) i) * (f ((Equiv.subRight q) i))⁻¹ + ∑ k, C.pairs p k * (f k)⁻¹
  rw [← sum_add_distrib]
  --> ⊢ ∑ k, C.scattered f q p k / f k ≤ ∑ x, (C.pairs p ((Equiv.subRight q) x) * (f ((Equiv.subRight q) x))⁻¹ + C.pairs p x * (f x)⁻¹)
  gcongr with k
  --> k : G;  a✝ : k ∈ univ
  --> ⊢ C.scattered f q p k / f k ≤ C.pairs p ((Equiv.subRight q) k) * (f ((Equiv.subRight q) k))⁻¹ + C.pairs p k * (f k)⁻¹
  obtain ⟨_, _⟩ := And.intro (hf k) (hf (k - q))
  --> left✝ : 0 < f k;  right✝ : 0 < f (k - q)
  obtain ⟨_, _⟩ := And.intro (C.pairs_nonneg k p) (C.pairs_nonneg (k - q) p)
  --> left✝ : 0 ≤ C.pairs p k;  right✝ : 0 ≤ C.pairs p (k - q)
  grw [scattered, sub_le_self (_ + _ : ℝ) (by positivity), show C.shell k ≤ 1 by grind [C.kinds k],
    show C.sea (k - q - p) ≤ 1 by grind [C.kinds (k - q - p)], Equiv.subRight_apply]
  --> ⊢ (C.pairs p (k - q) * 1 * (f k / f (k - q)) + C.pairs p k * 1) / f k ≤ C.pairs p (k - q) * (f (k - q))⁻¹ + C.pairs p k * (f k)⁻¹
  exact le_of_eq (by field)

variable [FiniteDimensional ℂ F] (W : C.IsWeak C.I K)
include W

/-- Poincaré's inequality for the factors of Cauchy's matrix. -/
theorem sum_spread_le_scattering {n : ℕ} (u : Fin n → G → ℝ)
    (gram : ∀ k l, ∑ t, u t k * u t l = 2 / (C.ratio f q k + C.ratio f q l)) :
    ∑ t, C.D.spread (hop C.c q fun k => u t k * C.moves q k) ≤ C.scattering K f q := by
  have scatters (t) : C.Scatters q fun k => u t k * C.moves q k :=
    fun k ne => C.scatters_moves q k (right_ne_zero_of_mul ne)
  -- A commutator with a wave moves its electron or its hole. Summed over the factors, the square of
  -- that amplitude is `scattered`.
  have square (p k) : ∑ t, (u t k * C.moves q k * C.pairs p (k - q) -
      C.pairs p k * (u t (k - p) * C.moves q (k - p))) ^ 2 = C.scattered f q p k := by
    have expand (x y a b c d : ℝ) : (x * a * b - c * (y * d)) ^ 2 =
        x * x * (a * b) ^ 2 + y * y * (c * d) ^ 2 - x * y * (2 * (a * b) * (c * d)) := by ring
    simp only [expand, sum_sub_distrib, sum_add_distrib, ← sum_mul, gram]
    --> ⊢ 2 / (C.ratio f q k + C.ratio f q k) * (C.moves q k * C.pairs p (k - q)) ^ 2 + 2 / (C.ratio f q (k - p) + C.ratio f q (k - p)) * (C.pairs p k * C.moves q (k - p)) ^ 2 - 2 / (C.ratio f q k + C.ratio f q (k - p)) * (2 * (C.moves q k * C.pairs p (k - q)) * (C.pairs p k * C.moves q (k - p))) = C.scattered f q p k
    simp only [ratio, scattered, moves, Gas.pairs, sub_right_comm k p q]
    obtain ⟨_, _⟩ := And.intro (hf k) (hf (k - q))
    --> left✝ : 0 < f k;  right✝ : 0 < f (k - q)  ⊢ (long)
    clear gram expand scatters
    obtain a | ⟨a, a' | a'⟩ := C.kinds k <;> obtain b | ⟨b, b' | b'⟩ := C.kinds (k - q) <;>
      obtain c | ⟨c, -⟩ := C.kinds (k - p) <;> obtain d | ⟨d, -⟩ := C.kinds (k - q - p) <;>
      norm_num [*] <;> field
  -- These commutators create pairs, whose norms we have bounded.
  grw [sum_le_sum fun t _ => C.spread_le (scatters t).raises (by simp), sum_comm]
  --> ⊢ ∑ y, ∑ x, C.τ * C.noise y * C.weight ((hop C.c q fun k => u x k * C.moves q k) * C.wave y - C.wave y * hop C.c q fun k => u x k * C.moves q k) ≤ C.scattering K f q
  refine sum_le_sum fun p _ => ?_
  --> p : G;  x✝ : p ∈ univ
  --> ⊢ ∑ x, C.τ * C.noise p * C.weight (… * C.wave p - C.wave p * …) ≤ C.τ * C.noise p * K.incoherent * ∑ k, C.scattered f q p k + 2 * C.weighted C.I (fun k => (f k)⁻¹) p * C.weighted C.I f (q + p)
  obtain ⟨_, _⟩ := And.intro C.τ_pos (C.noise_pos p)
  --> left✝ : 0 < C.τ;  right✝ : 0 < C.noise p
  simp only [wave, hop_commutator _ _ _ _ C.car, ← mul_sum]
  --> ⊢ C.τ * C.noise p * ∑ i, C.weight (hop C.c (q + p) fun k => u i k * C.moves q k * C.pairs p (k - q) - C.pairs p k * (u i (k - p) * C.moves q (k - p))) ≤ …
  grw [sum_le_sum fun t _ => ((scatters t).excites p).weight_le W hf, sum_comm, C.weighted_eq p]
  --> ⊢ C.τ * C.noise p * ∑ y, ∑ x, (u x y * C.moves q y * C.pairs p (y - q) - C.pairs p y * (u x (y - p) * C.moves q (y - p))) ^ 2 * (K.incoherent + C.weighted C.I f (q + p) / f y) ≤ … + 2 * ((C.τ * ∑ k, C.pairs p k * (f k)⁻¹) * C.noise p) * C.weighted C.I f (q + p)
  simp only [← sum_mul, square, mul_add, sum_add_distrib, mul_div_left_comm _ (C.weighted ..),
    ← mul_sum, ← sum_div]
  --> ⊢ C.τ * C.noise p * ((∑ i, C.scattered f q p i) * K.incoherent) + C.τ * C.noise p * (C.weighted C.I f (q + p) * ∑ i, C.scattered f q p i / f i) ≤ C.τ * C.noise p * K.incoherent * ∑ i, C.scattered f q p i + …
  have : 0 ≤ C.weighted C.I f (q + p) :=
    C.weighted_eq .. ▸ mul_nonneg
      (mul_nonneg C.τ_pos.le (sum_nonneg fun k _ => mul_nonneg (C.pairs_nonneg ..) (hf k).le))
      (C.noise_pos _).le
  linear_combination C.τ * C.noise p * C.weighted C.I f (q + p) * C.sum_scattered_le q p hf

/-- **The charges of both spins together.** The terms with the weight 1 are the variances of each
spin, and those with `f` bound their correlation. -/
theorem charges_le :
    letI Q := hop C.c q (C.moves q)
    variance (C.D.act 1) (vec (Q * root C.D.Φ + root C.D.Φ * Q)) ≤
      C.scattering K 1 q + C.scattering K 1 (-q) +
        (C.scattering K f q + C.scattering K f (-q)) := by
  have plain (q) : C.D.spread (hop C.c q (C.moves q)) ≤ C.scattering K 1 q := by
    simpa using sum_spread_le_scattering (f := 1) (n := 1) q (fun _ => one_pos) W 1
      (by norm_num [ratio])
  have pos (k) : 0 < C.ratio f q k := by unfold ratio; /-> ⊢ 0 < (if C.sea (k - q) = 0 then f (k - q) else 1) / if C.sea k = 0 then f k else 1 -/ positivity [hf k, hf (k - q)]
  obtain ⟨n, u, gram⟩ := exists_cauchy_factors pos
  -- The second copy sees the reverse moves, which have the inverse ratios.
  --> n : ℕ;  u : Fin n → G → ℝ
  --> gram : ∀ (i j : G), ∑ t, u t i * u t j = 2 / (C.ratio f q i + C.ratio f q j)
  have back (k) : C.moves q (k + q) = C.moves (-q) k ∧
      C.ratio f (-q) k = (C.ratio f q (k + q))⁻¹ := by simp [moves, ratio, mul_comm]
  refine (C.D.anticommutator_le _ u (fun t k => u t k * C.ratio f q k) fun k l => ?_).trans ?_
  --> k l : G  ⊢ ∑ t, (u t k * (u t l * C.ratio f q l) + u t l * (u t k * C.ratio f q k)) = 2
  · simp only [sum_add_distrib, ← mul_assoc, ← sum_mul, gram]
    --> ⊢ 2 / (C.ratio f q k + C.ratio f q l) * C.ratio f q l + 2 / (C.ratio f q l + C.ratio f q k) * C.ratio f q k = 2
    obtain ⟨_, _⟩ := And.intro (pos k) (pos l)
    --> left✝ : 0 < C.ratio f q k;  right✝ : 0 < C.ratio f q l
    field
  --> ⊢ C.D.spread (∑ i, ↑(C.moves q i) • (star (C.c i) * C.c (i - q))) + C.D.spread (star (∑ i, ↑(C.moves q i) • (star (C.c i) * C.c (i - q)))) + ∑ t, (C.D.spread (∑ i, ↑(u t i) • ↑(C.moves q i) • (star (C.c i) * C.c (i - q))) + C.D.spread (star (∑ i, ↑(u t i * C.ratio f q i) • ↑(C.moves q i) • (star (C.c i) * C.c (i - q))))) ≤ …
  simp only [smul_smul, ← Complex.ofReal_mul, ← hop.eq_1, star_hop, back, sum_add_distrib]
  --> ⊢ C.D.spread (hop C.c q (C.moves q)) + C.D.spread (hop C.c (-q) fun x => C.moves (-q) x) + (∑ x, C.D.spread (hop C.c q fun k => u x k * C.moves q k) + ∑ x, C.D.spread (hop C.c (-q) fun x_1 => u x (x_1 + q) * C.ratio f q (x_1 + q) * C.moves (-q) x_1)) ≤ …
  refine add_le_add (add_le_add (plain _) (plain _)) (add_le_add
    (sum_spread_le_scattering q hf W u gram) (sum_spread_le_scattering _ hf W _ fun k l => ?_))
  --> k l : G
  --> ⊢ ∑ t, u t (k + q) * C.ratio f q (k + q) * (u t (l + q) * C.ratio f q (l + q)) = 2 / (C.ratio f (-q) k + C.ratio f (-q) l)
  simp only [mul_mul_mul_comm (u _ _), ← sum_mul, gram, back]
  --> ⊢ 2 / (C.ratio f q (k + q) + C.ratio f q (l + q)) * (C.ratio f q (k + q) * C.ratio f q (l + q)) = 2 / ((C.ratio f q (k + q))⁻¹ + (C.ratio f q (l + q))⁻¹)
  obtain ⟨_, _⟩ := And.intro (pos (k + q)) (pos (l + q))
  --> left✝ : 0 < C.ratio f q (k + q);  right✝ : 0 < C.ratio f q (l + q)
  field

end Jellium.Root.Ansatz

end

end Jellium.Upper.Root.Charges

section Jellium.Upper.Root.Mirror

/-!
# The state of both spins

It is the square root of the density matrix of one spin. The up electrons act on it from the left,
and the down electrons from the right, with their momenta reversed. Such a mirror image would
attract its original. So we change the sign of every excited down electron, which makes them repel.

We put that sign into the annihilators (`electron`), so that the state itself is just `vec C.S`. The
main statement is `variance_density`.
-/

open Finset Jellium.Fock Jellium.Boxes
open scoped ComplexInnerProductSpace

noncomputable section

namespace Jellium.Root.Ansatz

variable {G F : Type*} [AddCommGroup G] [Fintype G] [DecidableEq G] [NormedAddCommGroup F]
  [InnerProductSpace ℂ F] [CompleteSpace F] (C : Ansatz G F) (σ : Bool) (k l q : G) (X : F →L[ℂ] F)

/-- This is 1 in the sea, and -1 outside it. -/
def sign : ℝ := 2 * C.sea k - 1

/-- This is 1 on the plane waves that the state uses. -/
def used : ℝ := (C.sea + C.shell) (bif σ then k else -k)

omit [Fintype G] in
theorem sign_mul_self : C.sign k * C.sign k = 1 := by grind [sign, C.kinds k]

variable [FiniteDimensional ℂ F]

/-- The annihilation operators of the electrons. -/
def electron : Bool × G → Doubled F →L[ℂ] Doubled F
  | (true, k) => onCopies (C.c k) 1
  | (false, k) => onCopies C.parity ((C.sign (-k) : ℂ) • star (C.c (-k)))

/-- The square root of the density matrix. -/
abbrev S : F →L[ℂ] F := root C.D.Φ

omit [Fintype G] in
/-- Moving an up electron multiplies from the left. -/
theorem hop_up :
    star (C.electron (true, k)) (C.electron (true, l) (vec X)) =
      vec (star (C.c k) * C.c l * X) := by simp [electron, mul_assoc]

omit [Fintype G] in
/-- Moving a down electron multiplies from the right, with a sign if it crosses the Fermi
surface. -/
theorem hop_down :
    star (C.electron (false, k)) (C.electron (false, l) (vec X)) =
      ((C.sign (-l) * C.sign (-k) : ℝ) : ℂ) • vec (X * (star (C.c (-l)) * C.c (-k))) := by
  simp [-Complex.coe_smul, electron, ← mul_assoc, C.star_parity, C.parity_parity, mul_smul]

omit [Fintype G] in
/-- The parity makes the two spins anticommute. -/
theorem isCAR_electron : IsCAR C.electron := by
  have odd (k) : C.parity * star (C.c k) = -(star (C.c k) * C.parity) :=
    star_injective (by simp [C.star_parity, C.odd])
  have mixed (k l) : star (C.c k) * C.c l = (if k = l then 1 else 0) - C.c l * star (C.c k) := by
    ext; /-> x✝ : F  ⊢ (star (C.c k) * C.c l) x✝ = ((if k = l then 1 else 0) - C.c l * star (C.c k)) x✝ -/ by_cases e : k = l <;> simp [C.car.anticomm_star, e]
  have anti (k l) : C.c k * C.c l = -(C.c l * C.c k) := ContinuousLinearMap.ext (C.car.anticomm k l)
  constructor <;> rintro ⟨_ | _, k⟩ ⟨_ | _, l⟩ u <;> obtain ⟨X, rfl⟩ := vec.surjective u <;>
    simp only [electron, star_onCopies, onCopies_vec, ← mul_assoc, C.star_parity, C.parity_parity,
      C.odd, odd, star_one, mul_one, one_mul, neg_mul, map_neg, neg_neg, Prod.mk.injEq,
      reduceCtorEq, false_and, true_and, ite_false, zero_sub]
  -- Equal spins remain.
  --> k l : G;  X : F →L[ℂ] F
  --> ⊢ vec (X * ↑(C.sign (-l)) • star (C.c (-l)) * ↑(C.sign (-k)) • star (C.c (-k))) = -vec (X * ↑(C.sign (-k)) • star (C.c (-k)) * ↑(C.sign (-l)) • star (C.c (-l)))
  · simp only [mul_smul_comm, smul_mul_assoc, mul_assoc, ← star_mul, anti (-k) (-l), star_neg,
      mul_neg, smul_neg, map_neg]
    --> ⊢ -vec (↑(C.sign (-k)) • ↑(C.sign (-l)) • (X * star (C.c (-l) * C.c (-k)))) = -vec (↑(C.sign (-l)) • ↑(C.sign (-k)) • (X * star (C.c (-l) * C.c (-k))))
    rw [smul_comm]
  --> k l : G;  X : F →L[ℂ] F  ⊢ vec (C.c k * C.c l * X) = -vec (C.c l * C.c k * X)
  · rw [anti, neg_mul, map_neg]
  --> k l : G;  X : F →L[ℂ] F
  --> ⊢ vec (X * ↑(C.sign (-l)) • star (C.c (-l)) * star (↑(C.sign (-k)) • star (C.c (-k)))) = (if k = l then vec X else 0) - vec (X * star (↑(C.sign (-k)) • star (C.c (-k))) * ↑(C.sign (-l)) • star (C.c (-l)))
  · simp only [star_smul, star_star, Complex.star_def, Complex.conj_ofReal, mul_smul_comm,
      smul_mul_assoc, mul_assoc, mixed, smul_smul, ← Complex.ofReal_mul, neg_inj, eq_comm (a := l),
      mul_comm (C.sign (-l))]
    --> ⊢ vec (↑(C.sign (-k) * C.sign (-l)) • (X * ((if k = l then 1 else 0) - C.c (-k) * star (C.c (-l))))) = (if k = l then vec X else 0) - vec (↑(C.sign (-k) * C.sign (-l)) • (X * (C.c (-k) * star (C.c (-l)))))
    by_cases e : k = l <;> simp [-Complex.coe_smul, e, sign_mul_self, mul_sub]
  --> k l : G;  X : F →L[ℂ] F
  --> ⊢ vec (star (C.c k) * C.c l * X) = (if k = l then vec X else 0) - vec (C.c l * star (C.c k) * X)
  · by_cases e : k = l <;> simp [mixed, e, sub_mul]

/-- Both spins have the same occupations. -/
theorem norm_electron :
    ‖C.electron (σ, k) (vec C.S)‖ ^ 2 = C.occupation (bif σ then k else -k) := by
  cases σ
  swap
  --> ⊢ ‖(C.electron (true, k)) (vec C.S)‖ ^ 2 = C.occupation (bif true then k else -k)
  simp [electron, occupation, weight, Noise.act_apply]
  --> ⊢ ‖(C.electron (false, k)) (vec C.S)‖ ^ 2 = C.occupation (bif false then k else -k)
  rw [norm_sq_eq_re, ← (inner_star_apply ..).1, hop_down, sign_mul_self, Complex.ofReal_one,
    one_smul, ← mul_assoc, inner_vec_right, ← norm_sq_eq_re, ← norm_vec_star]
  --> ⊢ ‖vec (star (C.S * star (C.c (-k))))‖ ^ 2 = C.occupation (bif false then k else -k)
  simp [occupation, weight, Noise.act_apply]

/-- A mode lies in the sea or in the shell, or it is empty. -/
theorem occupation_cases :
    C.sea k = 1 ∧ C.shell k = 0 ∨ C.sea k = 0 ∧ C.shell k = 1 ∨
    C.sea k = 0 ∧ C.shell k = 0 ∧ C.occupation k = 0 := by
  refine (C.kinds k).imp_right fun ⟨sea, h⟩ => h.symm.imp (⟨sea, ·⟩) fun shell => ⟨sea, shell, ?_⟩
  --> x✝ : C.sea k = 0 ∧ (C.shell k = 0 ∨ C.shell k = 1);  sea : C.sea k = 0
  --> h : C.shell k = 0 ∨ C.shell k = 1;  shell : C.shell k = 0  ⊢ C.occupation k = 0
  exact (C.occupation_mem k).1.antisymm'
    (by simpa [Gas.electrons, shell] using C.occupation_le k sea)

theorem used_cases : C.used σ k = 0 ∧ C.electron (σ, k) (vec C.S) = 0 ∨ C.used σ k = 1 := by
  rw [← norm_eq_zero (E := Doubled F), ← sq_eq_zero_iff (a := ‖_‖), norm_electron]
  --> ⊢ C.used σ k = 0 ∧ C.occupation (bif σ then k else -k) = 0 ∨ C.used σ k = 1
  obtain h | h | h := C.occupation_cases (bif σ then k else -k) <;>
    simp only [used, Pi.add_apply, h] <;> simp

/-- A one-body operator of both spins. -/
theorem sum_electron (y : Bool → G → ℝ) :
    ∑ σ, ∑ k, (y σ k : ℂ) • star (C.electron (σ, k)) (C.electron (σ, k - q) (vec X)) =
      vec (hop C.c q (y true) * X +
        X * hop C.c q fun k => y false (q - k) * (C.sign k * C.sign (k - q))) := by
  rw [Fintype.sum_bool, ← sum_reflect q fun k => (y false k : ℂ) • _]
  --> ⊢ ∑ k, ↑(y true k) • (star (C.electron (true, k))) ((C.electron (true, k - q)) (vec X)) + ∑ q_1, ↑(y false (q - q_1)) • (star (C.electron (false, q - q_1))) ((C.electron (false, q - q_1 - q)) (vec X)) = …
  simp [-Complex.coe_smul, hop_up, hop_down, hop, sum_mul, mul_sum, mul_smul]

theorem hasTotal_iff {w : Bool × G → ℝ} {x : ℝ} :
    HasTotal C.electron w x (vec X) ↔
      hop C.c 0 (w ⟨true, ·⟩) * X + X * hop C.c 0 (w ⟨false, -·⟩) = (x : ℂ) • X := by
  have := C.sum_electron 0 X (w ⟨·, ·⟩)
  --> this : ∑ σ, ∑ k, ↑(w (σ, k)) • (star (C.electron (σ, k))) ((C.electron (σ, k - 0)) (vec X)) = vec ((hop C.c 0 fun x2 => w (true, x2)) * X + X * hop C.c 0 fun k => w (false, 0 - k) * (C.sign k * C.sign (k - 0)))
  simp only [sub_zero, zero_sub, sign_mul_self, mul_one] at this
  --> this : ∑ x, ∑ x_1, ↑(w (x, x_1)) • (star (C.electron (x, x_1))) ((C.electron (x, x_1)) (vec X)) = vec (… + X * hop C.c 0 fun k => w (false, -k))
  rw [HasTotal, Fintype.sum_prod_type, this, ← map_smul, vec.injective.eq_iff]

/-- The commutator of a wave with the state, which is small if the two spins screen each other. -/
def commutator : F →L[ℂ] F := C.wave q * C.S - C.S * C.wave q

/-- The density creates a pair, or destroys one, or scatters. -/
theorem density_eq :
    density C.electron C.used (vec C.S) q =
      vec (C.commutator q) - vec (star (C.commutator (-q))) +
        vec (hop C.c q (C.moves q) * C.S + C.S * hop C.c q (C.moves q)) := by
  refine .trans ?_ ((C.sum_electron q C.S fun σ k => C.used σ k * C.used σ (k - q)).trans ?_)
  --> ⊢ … = ∑ σ, ∑ k, ↑(C.used σ k * C.used σ (k - q)) • (star (C.electron (σ, k))) ((C.electron (σ, k - q)) (vec C.S))
  · refine sum_congr rfl fun σ _ => sum_congr rfl fun k _ => ?_
    --> σ : Bool;  x✝¹ : σ ∈ univ;  k : G;  x✝ : k ∈ univ
    --> ⊢ ↑(C.used σ k) • … = ↑(C.used σ k * C.used σ (k - q)) • (star (C.electron (σ, k))) ((C.electron (σ, k - q)) (vec C.S))
    obtain h | h := C.used_cases σ (k - q) <;> simp [h]
  --> ⊢ vec ((hop C.c q fun k => C.used true k * C.used true (k - q)) * C.S + C.S * hop C.c q fun k => C.used false (q - k) * C.used false (q - k - q) * (C.sign k * C.sign (k - q))) = …
  rw [← map_sub, ← map_add]
  --> ⊢ … = vec (C.commutator q - star (C.commutator (-q)) + …)
  congr 1
  --> ⊢ ((hop C.c q fun k => C.used true k * C.used true (k - q)) * C.S + C.S * hop C.c q fun k => C.used false (q - k) * C.used false (q - k - q) * (C.sign k * C.sign (k - q))) = C.commutator q - star (C.commutator (-q)) + (hop C.c q (C.moves q) * C.S + C.S * hop C.c q (C.moves q))
  trans (hop C.c q (C.moves q) + (C.wave q + star (C.wave (-q)))) * C.S +
    C.S * (hop C.c q (C.moves q) - (C.wave q + star (C.wave (-q))))
  --> ⊢ … = (hop C.c q (C.moves q) + (C.wave q + star (C.wave (-q)))) * C.S + C.S * (hop C.c q (C.moves q) - (C.wave q + star (C.wave (-q))))
  · simp only [wave, star_hop, neg_neg, hop_add, hop_sub]
    --> ⊢ … = (hop C.c q fun k => C.moves q k + (C.pairs q k + C.pairs (-q) (k + -q))) * C.S + C.S * hop C.c q fun k => C.moves q k - (C.pairs q k + C.pairs (-q) (k + -q))
    congr! 4 with k k <;> simp [used, moves, Gas.pairs, sign, ← sub_eq_add_neg] <;>
      grind [C.kinds k, C.kinds (k - q)]
  --> ⊢ (hop C.c q (C.moves q) + (C.wave q + star (C.wave (-q)))) * C.S + C.S * (hop C.c q (C.moves q) - (C.wave q + star (C.wave (-q)))) = …
  · simp [commutator, mul_sub, mul_add, add_mul]; /-> ⊢ hop C.c q (C.moves q) * C.S + (C.wave q * C.S + star (C.wave (-q)) * C.S) + (C.S * hop C.c q (C.moves q) - (C.S * C.wave q + C.S * star (C.wave (-q)))) = C.wave q * C.S - C.S * C.wave q - (root C.D.Φ * star (C.wave (-q)) - star (C.wave (-q)) * root C.D.Φ) + … -/ abel

/-- The three parts of the density are orthogonal, since they change the number of pairs by 1, -1
and 0. -/
theorem variance_density :
    letI Q := hop C.c q (C.moves q)
    variance (vec C.S) (density C.electron C.used (vec C.S) q) =
      ‖vec (C.commutator q)‖ ^ 2 +
        ‖vec (C.commutator (-q))‖ ^ 2 + variance (C.D.act 1) (vec (Q * C.S + C.S * Q)) := by
  obtain ⟨real, still⟩ := And.intro C.D.charge.real (Noise.conserves C.D.charge)
  --> real : star C.D.N = C.D.N;  still : Raises C.D.N 0 (root C.D.Φ)
  have up (q) : Raises C.D.N 1 (C.commutator q) :=
    have h := Excites.raises (C := C) (q := q) fun _ => id
    ((h.mul still).congr (add_zero 1)).sub ((still.mul h).congr (zero_add 1))
  have down := (up (-q)).star real
  --> down : Raises C.D.N (-1) (star (C.commutator (-q)))
  have moves := (C.scatters_moves q).raises
  --> moves : Raises C.D.N 0 (hop C.c q (C.moves q))
  have level := (moves.mul still).add (still.mul moves)
  --> level : Raises C.D.N (0 + 0) (hop C.c q (C.moves q) * root C.D.Φ + root C.D.Φ * hop C.c q (C.moves q))
  have unit : ‖vec C.S‖ = 1 := C.D.norm_act_one
  rw [show C.D.act 1 = vec C.S from rfl, density_eq, variance_eq unit, variance_eq unit,
    norm_add_sq (𝕜 := ℂ), norm_sub_sq (𝕜 := ℂ), norm_vec_star]
  simp [-map_add, inner_sub_left, (up q).inner_eq_zero down real (by norm_num),
    (up q).inner_eq_zero level real, down.inner_eq_zero level real, still.inner_eq_zero (up q) real,
    still.inner_eq_zero down real, add_sub_assoc]

end Jellium.Root.Ansatz

end

end Jellium.Upper.Root.Mirror

section Jellium.Upper.Root.Energy

/-!
# The energy in a box

We bound the density waves and the one-body energies, and add the charges of the excitations.

The result is `energy_le`, which holds for any even kinetic energy and any even potential with a
nonnegative transform.
-/

open Finset Jellium.Fock Jellium.Boxes

noncomputable section

namespace Jellium.Root.Ansatz

variable {G F : Type*} [AddCommGroup G] [Fintype G] [DecidableEq G] [NormedAddCommGroup F]
  [InnerProductSpace ℂ F] [CompleteSpace F] (C : Ansatz G F) (q : G) {K : Constants}

/-- The Hamiltonian is even, and its potential and the profile are positive. -/
structure Suits : Prop where
  kinetic k : C.kinetic (-k) = C.kinetic k
  even q : C.potential (-q) = C.potential q
  nonneg q : 0 ≤ C.potential q
  profile k : 0 < C.profile k

variable [FiniteDimensional ℂ F]

/-- The mean commutator of a wave with its adjoint, which counts the pairs that aren't blocked. -/
def unblocked : ℝ := C.τ * ∑ k, C.pairs q k * (C.occupation (k - q) - C.occupation k)

theorem weight_wave :
    C.τ * C.weight (C.wave q) = C.τ * C.weight (star (C.wave q)) + C.unblocked q := by
  rw [wave, weight_hop, mul_add]; /-> ⊢ C.τ * C.weight (star (hop C.c q (C.pairs q))) + C.τ * ∑ k, C.pairs q k ^ 2 * (C.occupation (k - q) - C.occupation k) = C.τ * C.weight (star (hop C.c q (C.pairs q))) + C.unblocked q -/ simp [unblocked]

/-- The excited electrons and the holes block few pairs. -/
theorem unblocked_mem :
    C.free C.I q - C.blocked C.I q ≤ C.unblocked q ∧ C.unblocked q ≤ C.free C.I q := by
  simp only [free_eq, Gas.blocked, byElectron_eq, byHole_eq, unblocked, ← mul_add, ← mul_sub,
    ← sum_add_distrib, ← sum_sub_distrib, mul_le_mul_iff_right₀ C.τ_pos]
  --> ⊢ ∑ x, (C.pairs q x - (C.electrons C.I x * C.sea (x - q) + C.shell x * C.holes C.I (x - q))) ≤ ∑ k, C.pairs q k * (C.occupation (k - q) - C.occupation k) ∧ ∑ k, C.pairs q k * (C.occupation (k - q) - C.occupation k) ≤ ∑ k, C.pairs q k
  refine ⟨sum_le_sum fun k _ => ?_,
    sum_le_sum fun k _ => mul_le_of_le_one_right (C.pairs_nonneg ..)
      (by linarith [C.occupation_mem k, C.occupation_mem (k - q)])⟩
  --> k : G;  x✝ : k ∈ univ
  --> ⊢ C.pairs q k - (C.electrons C.I k * C.sea (k - q) + C.shell k * C.holes C.I (k - q)) ≤ …
  obtain h | h := C.pairs_cases k q
  --> h : C.pairs q k = 0
  · obtain e | e := mul_eq_zero.1 h <;> simp [h, e, Gas.electrons, Gas.holes]
  --> h : C.pairs q k = 1 ∧ C.shell k = 1 ∧ C.sea k = 0 ∧ C.shell (k - q) = 0 ∧ C.sea (k - q) = 1
  · simp only [h]; /-> ⊢ 1 - (C.electrons C.I k * 1 + 1 * C.holes C.I (k - q)) ≤ 1 * (C.occupation (k - q) - C.occupation k) -/ linarith [C.occupation_le k h.2.2.1, C.le_occupation _ h.2.2.2.2]

variable {C} (W : C.IsWeak C.I K)
include W

/-- **The two spins screen each other's density waves.** -/
theorem commutator_le :
    C.τ * ‖vec (C.commutator q)‖ ^ 2 ≤ C.unblocked q + C.screening C.I K q - C.gain C.I q := by
  obtain ⟨r, pos, e⟩ : ∃ r, 0 ≤ r ∧ C.quanta C.I q = r ^ 2 :=
    ⟨_, Real.sqrt_nonneg _, (Real.sq_sqrt (C.D.nonneg q)).symm⟩
  -- Use the bound on the skew information, with `r = √n`.
  have modular := C.D.commutator_le q pos
  --> modular : ‖vec (C.D.R q * root C.D.Φ - root C.D.Φ * C.D.R q)‖ ^ 2 ≤ (1 - (3 * r - r ^ 3)) * ‖C.D.act (C.D.R q)‖ ^ 2 + ‖C.D.act (star (C.D.R q))‖ ^ 2 + r ^ 3 * (1 + C.D.n q)
  rw [show C.D.R q = _ • C.wave q from rfl, show C.D.n q = _ from e] at modular
  --> modular : ‖vec (↑√(C.τ * C.noise q) • C.wave q * root C.D.Φ - root C.D.Φ * ↑√(C.τ * C.noise q) • C.wave q)‖ ^ 2 ≤ (1 - (3 * r - r ^ 3)) * ‖C.D.act (↑√(C.τ * C.noise q) • C.wave q)‖ ^ 2 + ‖C.D.act (star (↑√(C.τ * C.noise q) • C.wave q))‖ ^ 2 + r ^ 3 * (1 + r ^ 2)
  simp only [smul_mul_assoc, mul_smul_comm, ← smul_sub, star_smul, Complex.star_def,
    Complex.conj_ofReal, map_smul, norm_ofReal_smul_sq, Real.sq_sqrt (C.rate_pos q).le] at modular
  --> modular : C.τ * C.noise q * ‖vec (C.wave q * root C.D.Φ - root C.D.Φ * C.wave q)‖ ^ 2 ≤ (1 - (3 * r - r ^ 3)) * (C.τ * C.noise q * ‖C.D.act (C.wave q)‖ ^ 2) + C.τ * C.noise q * ‖C.D.act (star (C.wave q))‖ ^ 2 + r ^ 3 * (1 + r ^ 2)
  replace modular : C.τ * ‖vec (C.commutator q)‖ ^ 2 ≤
      (1 - (3 * r - r ^ 3)) * (C.τ * C.weight (C.wave q)) +
        C.τ * C.weight (star (C.wave q)) + r * (1 + r ^ 2) * C.free C.I q := by
    refine le_of_mul_le_mul_left ?_ (C.noise_pos q)
    --> ⊢ C.noise q * (C.τ * ‖vec (C.commutator q)‖ ^ 2) ≤ C.noise q * (… + r * (1 + r ^ 2) * C.free C.I q)
    unfold weight commutator
    --> ⊢ C.noise q * (C.τ * ‖vec (C.wave q * C.S - C.S * C.wave q)‖ ^ 2) ≤ C.noise q * ((1 - (3 * r - r ^ 3)) * (C.τ * ‖C.D.act (C.wave q)‖ ^ 2) + C.τ * ‖C.D.act (star (C.wave q))‖ ^ 2 + r * (1 + r ^ 2) * C.free C.I q)
    rw [Gas.quanta] at e
    --> e : C.free C.I q * C.noise q = r ^ 2
    linear_combination modular - r * (1 + r ^ 2) * e
  -- It remains to bound the pairs that are present, and those that are blocked.
  have same : C.byElectron C.I (C.electrons C.I) q =
      C.τ * ∑ k, C.pairs q k * C.electrons C.I k := by
    rw [byElectron_eq]; congr! 2 with k; /-> k : G;  a✝ : k ∈ univ  ⊢ C.electrons C.I k * C.sea (k - q) = C.pairs q k * C.electrons C.I k -/ grind [Gas.pairs, Gas.electrons, C.kinds k]
  have few := (hasFactor W).weight_star_le (q := q) W W.valid.factor fun _ => id
  --> few : C.weight (star (hop C.c q (C.pairs q))) ≤ C.quanta C.I q * ∑ k, C.pairs q k ^ 2 + 4 * K.factor * K.holes * ∑ k, C.pairs q k ^ 2 * C.electrons C.I k
  have sum := sum_nonneg (s := univ) fun k _ =>
    mul_nonneg (C.pairs_nonneg k q) (C.electrons_nonneg k)
  --> sum : 0 ≤ ∑ i, C.pairs q i * C.electrons C.I i
  obtain ⟨⟨low, high⟩, _, _, _, _⟩ : _ ∧ _ ∧ _ ∧ _ ∧ 0 ≤ 3 - r ^ 2 :=
    ⟨C.unblocked_mem q, C.τ_pos, W.valid.factor, W.valid.holes, by
      --> ⊢ 0 ≤ 3 - r ^ 2
      linarith [W.quanta q, W.valid.quanta]⟩
  --> low : C.free C.I q - C.blocked C.I q ≤ C.unblocked q;  high : C.unblocked q ≤ C.free C.I q
  --> left✝² : 0 < C.τ;  left✝¹ : 0 ≤ K.factor;  left✝ : 0 < K.holes;  right✝ : 0 ≤ 3 - r ^ 2
  rw [weight_wave] at modular
  --> modular : C.τ * ‖vec (C.commutator q)‖ ^ 2 ≤ (1 - (3 * r - r ^ 3)) * (C.τ * C.weight (star (C.wave q)) + C.unblocked q) + C.τ * C.weight (star (C.wave q)) + r * (1 + r ^ 2) * C.free C.I q
  simp only [Gas.screening, Gas.gain, e, Real.sqrt_sq pos, same, free_eq, pairs_sq,
    wave] at modular few low high ⊢
  --> modular : C.τ * ‖vec (C.commutator q)‖ ^ 2 ≤ (1 - (3 * r - r ^ 3)) * (C.τ * C.weight (star (hop C.c q (C.pairs q))) + C.unblocked q) + C.τ * C.weight (star (hop C.c q (C.pairs q))) + r * (1 + r ^ 2) * (C.τ * ∑ k, C.pairs q k)
  --> few : … ≤ r ^ 2 * ∑ x, C.pairs q x + 4 * K.factor * K.holes * ∑ x, C.pairs q x * C.electrons C.I x
  --> low : C.τ * ∑ k, C.pairs q k - C.blocked C.I q ≤ C.unblocked q
  --> high : C.unblocked q ≤ C.τ * ∑ k, C.pairs q k
  --> ⊢ C.τ * ‖vec (C.commutator q)‖ ^ 2 ≤ C.unblocked q + ((C.τ * ∑ k, C.pairs q k) * (r ^ 2 * (2 + r ^ 2 * r)) + C.blocked C.I q * (3 * r) + (C.τ * ∑ k, C.pairs q k * C.electrons C.I k) * (8 * K.factor * K.holes)) - (C.τ * ∑ k, C.pairs q k) * (r * (2 + r ^ 2))
  linear_combination modular + (1 - r) ^ 2 * (2 + r) * C.τ * few + 3 * r * low + r ^ 3 * high +
    r * (3 - r ^ 2) * 4 * K.factor * K.holes * C.τ * sum

/-- **The one-body energies.** We make them positive by adding the number of excitations. -/
theorem levels_le :
    C.τ * ∑ k, (C.shell k * C.occupation k * C.electronLevel C.I k +
      C.sea k * (1 - C.occupation k) * C.holeLevel C.I k) ≤ C.levels C.I K := by
  obtain ⟨_, _⟩ := And.intro C.τ_pos W.valid.shifts
  -- A wave has at least the weight of its unblocked pairs, which bounds the number of bosons from
  -- below.
  --> left✝ : 0 < C.τ;  right✝ : 0 ≤ K.electronShift + K.holeShift
  have number : C.number C.I ≤ C.τ * ∑ q, ‖C.D.act (C.D.R q)‖ ^ 2 / (1 + C.D.n q) := by
    simp only [Gas.number, perVolume, ← mul_sub, ← sum_sub_distrib]
    --> ⊢ C.τ * ∑ x, (C.quanta C.I x - (C.quanta C.I x ^ 2 + C.blocked C.I x * C.noise x)) ≤ …
    gcongr with q
    --> q : G;  a✝ : q ∈ univ
    --> ⊢ C.quanta C.I q - (C.quanta C.I q ^ 2 + C.blocked C.I q * C.noise q) ≤ ‖C.D.act (C.D.R q)‖ ^ 2 / (1 + C.D.n q)
    obtain ⟨⟨low, high⟩, _, n⟩ : _ ∧ _ ∧ 0 ≤ C.quanta C.I q :=
      ⟨C.unblocked_mem q, C.noise_pos q, C.D.nonneg q⟩
    --> low : C.free C.I q - C.blocked C.I q ≤ C.unblocked q;  high : C.unblocked q ≤ C.free C.I q
    --> left✝ : 0 < C.noise q;  n : 0 ≤ C.quanta C.I q
    rw [le_div_iff₀ (C.D.one_add_pos q)]
    --> ⊢ (C.quanta C.I q - …) * (1 + C.D.n q) ≤ ‖C.D.act (C.D.R q)‖ ^ 2
    show _ * (1 + C.quanta C.I q) ≤ C.weight (_ • C.wave q)
    --> ⊢ … * (1 + C.quanta C.I q) ≤ C.weight (↑√(C.τ * C.noise q) • C.wave q)
    rw [weight_smul, Real.sq_sqrt (C.rate_pos q).le]
    --> ⊢ … ≤ C.τ * C.noise q * C.weight (C.wave q)
    have present : 0 ≤ C.weight (star (C.wave q)) := sq_nonneg _
    linear_combination C.noise q *
        (low - C.weight_wave q + C.quanta C.I q * low.trans high + C.τ * present) +
      pow_nonneg n 3 + Gas.quanta.eq_1 C.toGas C.I q
  -- The bosons count the electrons and the holes.
  have count := C.D.mean_charge
    (isCharge (p := fun k => K.electronShift * C.shell k - K.holeShift * C.sea k)
      (w := fun _ => K.electronShift + K.holeShift) fun q k ne => by
        --> q k : G;  ne : C.pairs q k ≠ 0
        --> ⊢ (fun k => K.electronShift * C.shell k - K.holeShift * C.sea k) k - (fun k => K.electronShift * C.shell k - K.holeShift * C.sea k) (k - q) = (fun x => K.electronShift + K.holeShift) q
        simp [(C.pairs_cases k q).resolve_left ne])
  --> count : (C.D.mean (hop C.c 0 fun k => K.electronShift * C.shell k - K.holeShift * C.sea k)).re = ∑ k, (K.electronShift * C.shell k - K.holeShift * C.sea k) * C.sea k + ∑ q, (K.electronShift + K.holeShift) * (‖C.D.act (C.D.R q)‖ ^ 2 / (1 + C.D.n q))
  rw [mean_hop, Complex.ofReal_re, ← mul_sum, ← sub_eq_iff_eq_add'] at count
  --> count : (if 0 = 0 then ∑ k, … * C.occupation k else 0) - ∑ k, (K.electronShift * C.shell k - K.holeShift * C.sea k) * C.sea k = (K.electronShift + K.holeShift) * ∑ i, ‖C.D.act (C.D.R i)‖ ^ 2 / (1 + C.D.n i)
  grw [Gas.levels, number, mul_left_comm, ← count]
  --> ⊢ … ≤ ((C.I fun k => C.electrons C.I k * max (C.electronLevel C.I k + K.electronShift) 0) + C.I fun k => C.holes C.I k * max (C.holeLevel C.I k + K.holeShift) 0) - C.τ * ((if 0 = 0 then ∑ k, (K.electronShift * C.shell k - K.holeShift * C.sea k) * C.occupation k else 0) - ∑ k, (K.electronShift * C.shell k - K.holeShift * C.sea k) * C.sea k)
  simp only [ite_true, perVolume, ← mul_add, ← mul_sub, ← sum_add_distrib, ← sum_sub_distrib]
  --> ⊢ … ≤ C.τ * ∑ x, (C.electrons C.I x * max (C.electronLevel C.I x + K.electronShift) 0 + C.holes C.I x * max (C.holeLevel C.I x + K.holeShift) 0 - (K.electronShift * C.shell x - K.holeShift * C.sea x) * (C.occupation x - C.sea x))
  gcongr 2 with k
  --> k : G;  a✝ : k ∈ univ
  --> ⊢ … + … ≤ C.electrons C.I k * max (C.electronLevel C.I k + K.electronShift) 0 + C.holes C.I k * max (C.holeLevel C.I k + K.holeShift) 0 - (K.electronShift * C.shell k - K.holeShift * C.sea k) * (C.occupation k - C.sea k)
  obtain ⟨_, _⟩ := (C.occupation_mem k).imp_right sub_nonneg.2
  --> left✝ : 0 ≤ C.occupation k;  right✝ : 0 ≤ 1 - C.occupation k
  obtain h | h | h := C.occupation_cases k
  --> h : C.sea k = 1 ∧ C.shell k = 0
  · grw [← C.le_occupation k h.1, ← le_max_left (C.holeLevel ..  + _)]
    --> ⊢ … ≤ … + (1 - C.occupation k) * (C.holeLevel C.I k + K.holeShift) - …
    simp only [Gas.electrons, h]; /-> ⊢ 0 * C.occupation k * C.electronLevel C.I k + 1 * (1 - C.occupation k) * C.holeLevel C.I k ≤ 0 * convolve C.I C.noise C.sea k * … + … - (K.electronShift * 0 - K.holeShift * 1) * (C.occupation k - 1) -/ linarith
  --> h : C.sea k = 0 ∧ C.shell k = 1
  · grw [← C.occupation_le k h.1, ← le_max_left (C.electronLevel .. + _)]
    --> ⊢ … ≤ C.occupation k * … + … - …
    simp only [Gas.holes, h]
    --> ⊢ 1 * C.occupation k * C.electronLevel C.I k + 0 * (1 - C.occupation k) * C.holeLevel C.I k ≤ … + 0 * C.byHole C.I C.noise k * … - (K.electronShift * 1 - K.holeShift * 0) * (C.occupation k - 0)
    linarith
  --> h : C.sea k = 0 ∧ C.shell k = 0 ∧ C.occupation k = 0
  · simp [Gas.electrons, Gas.holes, h]

variable (U : C.Suits)
include U

omit W in
/-- The terms that depend only on the occupations are those of Hartree and Fock. -/
theorem one_body : 2 * C.τ * ∑ k, C.kinetic k * C.occupation k +
      C.τ * ∑ q, C.potential q * (C.unblocked q - C.τ * ∑ k, C.used true k * C.occupation (k - q)) =
    2 * C.τ * ∑ k, C.kinetic k * C.sea k - element C.τ C.sea C.sea C.potential +
      2 * C.τ * ∑ k, (C.shell k * C.occupation k * C.electronLevel C.I k +
        C.sea k * (1 - C.occupation k) * C.holeLevel C.I k) := by
  rw [show C.τ * ∑ q, _ = element C.τ C.shell ((C.sea - 1) * C.occupation) C.potential -
        element C.τ C.sea C.occupation C.potential -
        element C.τ (C.shell * C.occupation) C.sea C.potential by
      simp only [element_eq_sum, unblocked, mul_sum, ← sum_sub_distrib]
      --> ⊢ ∑ x, ∑ i, C.τ * (C.potential x * (C.τ * (C.pairs x i * (C.occupation (i - x) - C.occupation i)) - C.τ * (C.used true i * C.occupation (i - x)))) = ∑ x, ∑ x_1, (C.τ ^ 2 * C.potential x * (C.shell x_1 * ((C.sea - 1) * C.occupation) (x_1 - x)) - C.τ ^ 2 * C.potential x * (C.sea x_1 * C.occupation (x_1 - x)) - C.τ ^ 2 * C.potential x * ((C.shell * C.occupation) x_1 * C.sea (x_1 - x)))
      congr! 2; simp [used, Gas.pairs]
      --> x✝¹ : G;  a✝¹ : x✝¹ ∈ univ;  x✝ : G;  a✝ : x✝ ∈ univ
      --> ⊢ C.τ * (C.potential x✝¹ * (C.τ * (C.shell x✝ * C.sea (x✝ - x✝¹) * (C.occupation (x✝ - x✝¹) - C.occupation x✝)) - C.τ * ((C.sea x✝ + C.shell x✝) * C.occupation (x✝ - x✝¹)))) = C.τ ^ 2 * C.potential x✝¹ * (C.shell x✝ * ((C.sea (x✝ - x✝¹) - 1) * C.occupation (x✝ - x✝¹))) - C.τ ^ 2 * C.potential x✝¹ * (C.sea x✝ * C.occupation (x✝ - x✝¹)) - C.τ ^ 2 * C.potential x✝¹ * (C.shell x✝ * C.occupation x✝ * C.sea (x✝ - x✝¹))
      ring,
    element_comm _ C.shell _ U.even, element_comm _ _ C.occupation U.even]
  --> ⊢ … + (element C.τ ((C.sea - 1) * C.occupation) C.shell C.potential - element C.τ C.occupation C.sea C.potential - element C.τ (C.shell * C.occupation) C.sea C.potential) = …
  simp only [element, perVolume, mul_sum, ← sum_sub_distrib, ← sum_add_distrib]
  congr! 1 with k
  --> k : G;  a✝ : k ∈ univ
  --> ⊢ 2 * C.τ * (C.kinetic k * C.occupation k) + (C.τ * (((C.sea - 1) * C.occupation) k * convolve (perVolume C.τ) C.potential C.shell k) - C.τ * (C.occupation k * convolve (perVolume C.τ) C.potential C.sea k) - C.τ * ((C.shell * C.occupation) k * convolve (perVolume C.τ) C.potential C.sea k)) = 2 * C.τ * (C.kinetic k * C.sea k) - C.τ * (C.sea k * convolve (perVolume C.τ) C.potential C.sea k) + 2 * C.τ * …
  obtain h | h | h := C.occupation_cases k <;>
    simp [h, Gas.electronLevel, Gas.holeLevel, Gas.field] <;> ring

/-- **The energy per volume** is at most that of the sea, plus `Gas.correlation`. -/
theorem energy_le :
    boxEnergy C.electron C.used (vec C.S) C.τ C.kinetic C.potential ≤
      2 * (C.τ * ∑ k, C.kinetic k * C.sea k - element C.τ C.sea C.sea C.potential / 2) +
        C.correlation C.I K := by
  have pos := C.τ_pos
  -- The variance of the density at `q` has one half that belongs to `q`, and one to `-q`.
  --> pos : 0 < C.τ
  let half (q) :=
    C.potential q * (C.unblocked q - C.τ * ∑ k, C.used true k * C.occupation (k - q)) +
      C.potential q * C.screening C.I K q - C.potential q * C.gain C.I q +
      C.τ * (C.potential q * C.scattering K 1 q + C.potential q * C.scattering K C.profile q)
  have each (q) (_ : q ∈ univ) :
      C.τ * (C.potential q * pairSpectrum C.electron C.used (vec C.S) q) ≤ half q + half (-q) := by
    have := U.nonneg q
    --> this : 0 ≤ C.potential q
    rw [pairSpectrum, Fintype.sum_bool, ← sum_opposite fun k => C.used false k * _]
    --> ⊢ C.τ * (C.potential q * (variance (vec C.S) (density C.electron C.used (vec C.S) q) - (∑ k, C.used true k * ‖(C.electron (true, k - q)) (vec C.S)‖ ^ 2 + ∑ q_1, C.used false (-q_1) * ‖(C.electron (false, -q_1 - q)) (vec C.S)‖ ^ 2))) ≤ half q + half (-q)
    simp only [half, U.even, norm_electron, used, Bool.cond_true, Bool.cond_false, neg_sub',
      neg_neg]
    linear_combination C.potential q * (C.τ * (C.variance_density q + charges_le q U.profile W) +
      commutator_le q W + commutator_le (-q) W)
  -- The down spins give the same sums, with reversed momenta.
  have total := sum_le_sum each
  --> total : ∑ i, C.τ * (C.potential i * pairSpectrum C.electron C.used (vec C.S) i) ≤ ∑ i, (half i + half (-i))
  rw [sum_add_distrib, sum_opposite] at total
  --> total : ∑ i, C.τ * (C.potential i * pairSpectrum C.electron C.used (vec C.S) i) ≤ ∑ x, half x + ∑ q, half q
  simp only [half, sum_add_distrib, sum_sub_distrib, ← mul_sum] at total
  have down := sum_opposite fun k => C.kinetic k * C.occupation k
  --> down : ∑ q, C.kinetic (-q) * C.occupation (-q) = ∑ q, C.kinetic q * C.occupation q
  simp only [U.kinetic] at down
  --> down : ∑ x, C.kinetic x * C.occupation (-x) = ∑ q, C.kinetic q * C.occupation q
  simp only [boxEnergy, Fintype.sum_bool, norm_electron, Bool.cond_true, Bool.cond_false, down,
    Gas.correlation, perVolume]
  --> ⊢ C.τ * (∑ x, C.kinetic x * C.occupation x + ∑ x, C.kinetic x * C.occupation x) + C.τ ^ 2 / 2 * ∑ q, C.potential q * pairSpectrum C.electron C.used (vec C.S) q ≤ … + (2 * C.levels C.I K + (C.charges C.I K 1 + C.charges C.I K C.profile) + C.τ * ∑ q, C.potential q * C.screening C.I K q - C.τ * ∑ q, C.potential q * C.gain C.I q)
  linear_combination C.τ / 2 * total + one_body U + 2 * levels_le W +
    sum_scattering (K := K) (f := 1) (fun _ => one_pos) U.even +
    sum_scattering (K := K) U.profile U.even

end Jellium.Root.Ansatz

end

end Jellium.Upper.Root.Energy

section Jellium.Upper.Root.Bound

/-!
# The bound from the square root of a density matrix

We put the state on the Fermi seas of larger and larger boxes. The result,
`Trial.IsSound.not_isLowerBound`, holds for any cell, and mentions no certificate.

The states need not converge. We only show that the bound of `Formula.lean` does, and that its
constants are valid in large boxes.
-/

open MeasureTheory Filter Finset Real Jellium.Math Jellium.Fock Jellium.Boxes
open scoped Topology Shortcuts

noncomputable section

namespace Jellium.Root

/-- Fermions exist, by the construction of Jordan and Wigner. -/
theorem nonempty_fermions {G : Type} [Fintype G] [DecidableEq G] (sea : G → ℝ) :
    ∃ n, Nonempty (Fermions (EuclideanSpace ℂ (Finset (Fin n))) sea) := by
  obtain ⟨n, ⟨order⟩⟩ := Finite.exists_equiv_fin G
  --> n : ℕ;  order : G ≃ Fin n
  obtain ⟨P, real, apply⟩ : ∃ P : _ →L[ℂ] EuclideanSpace ℂ (Finset (Fin n)),
      star P = P ∧ ∀ (u : EuclideanSpace ℂ (Finset (Fin n))) s, P u s = (-1) ^ #s * u s :=
    ⟨Matrix.toEuclideanCLM (𝕜 := ℂ) (.diagonal ((-1) ^ #·)),
      by simp [← map_star, Matrix.star_eq_conjTranspose], by simp [Matrix.mulVec_diagonal]⟩
  --> P : EuclideanSpace ℂ (Finset (Fin n)) →L[ℂ] EuclideanSpace ℂ (Finset (Fin n));  real : star P = P
  --> apply : ∀ (u : EuclideanSpace ℂ (Finset (Fin n))) (s : Finset (Fin n)), (P u).ofLp s = (-1) ^ #s * u.ofLp s
  have odd (i) : P * annihilator i = -(annihilator i * P) := by
    ext u s; by_cases h : i ∈ s <;> simp [apply, annihilator_apply, h]; /-> u : EuclideanSpace ℂ (Finset (Fin n));  s : Finset (Fin n);  h : i ∉ s  ⊢ (-1) ^ #s * (stringSign i s * u.ofLp (insert i s)) = -(stringSign i s * ((-1) ^ (#s + 1) * u.ofLp (insert i s))) -/ ring
  -- Inside the sea, removing an electron creates a quasiparticle.
  have car := isCAR_annihilator (ι := Fin n)
  --> car : IsCAR annihilator
  refine ⟨n, ⟨fun k => if sea k = 0 then annihilator (order k) else star (annihilator (order k)),
    .single ∅ 1, P, ?_, by simp, fun u => ?_, real, by ext; /-> x✝ : EuclideanSpace ℂ (Finset (Fin n));  i✝ : Finset (Fin n)  ⊢ ((P * P) x✝).ofLp i✝ = (1 x✝).ofLp i✝ -/ simp [apply, ← mul_assoc, ← mul_pow],
    fun k => ?_⟩⟩
  --> ⊢ IsCAR fun k => if sea k = 0 then annihilator (order k) else star (annihilator (order k))
  · constructor <;> intro k l u <;> by_cases a : sea k = 0 <;> by_cases b : sea l = 0 <;>
      simp [a, b, car.apply_star] <;>
      grind [car.anticomm (order k) (order l) u, car.star_anticomm (order k) (order l) u]
  --> u : EuclideanSpace ℂ (Finset (Fin n))
  --> ⊢ (∀ (k : G), (if sea k = 0 then if sea k = 0 then annihilator (order k) else star (annihilator (order k)) else star (if sea k = 0 then annihilator (order k) else star (annihilator (order k)))) u = 0) ↔ ∃ z, z • EuclideanSpace.single ∅ 1 = u
  · rw [← annihilator_eq_zero_iff, ← order.forall_congr_right]; /-> ⊢ … ↔ ∀ (a : G), (annihilator (order a)) u = 0 -/ simp +contextual
  --> k : G
  --> ⊢ (P * if sea k = 0 then annihilator (order k) else star (annihilator (order k))) = -((if sea k = 0 then annihilator (order k) else star (annihilator (order k))) * P)
  · split
    --> h✝ : sea k = 0  ⊢ P * annihilator (order k) = -(annihilator (order k) * P)
    exacts [odd _, star_injective (by simp [real, odd])]

variable {e : Fin 3 → Space} {m : ℕ} {R : ℝ}

/-- The momentum is conserved, unless it wraps around. -/
theorem Gas.transfers {H : Gas (Momentum m)} (sub : NeverWraps m e R)
    (small : ∀ k, H.sea k ≠ 0 ∨ H.shell k ≠ 0 → ‖vector e k‖ ≤ R) (n : Fin 3) :
    H.Transfers (unwrap · n) (unwrap · n) := fun q k ne => by
  --> ⊢ (fun x => ↑(unwrap x n)) k - (fun x => ↑(unwrap x n)) (k - q) = (fun x => ↑(unwrap x n)) q
  simpa using congr(($(sub k (k - q) (small _ (.inr (left_ne_zero_of_mul ne)))
    (small _ (.inl (right_ne_zero_of_mul ne)))) n : ℝ)).symm

/-- The state has no momentum, since the density matrix commutes with it, and the down spins have
theirs reversed. It has as many electrons of each spin as the sea. -/
theorem Ansatz.fitsBox {F : Type*} [NormedAddCommGroup F] [InnerProductSpace ℂ F] [CompleteSpace F]
    [FiniteDimensional ℂ F] (C : Ansatz (Momentum m) F) {count : ℕ} (number : ∑ k, C.sea k = count)
    (sub : NeverWraps m e R) (small : ∀ k, C.sea k ≠ 0 ∨ C.shell k ≠ 0 → ‖vector e k‖ ≤ R) :
    FitsBox (vec C.S) C.electron C.used e (fun _ => count) R := by
  have commute {p w} (h : C.Transfers p w) : C.S * hop C.c 0 p = hop C.c 0 p * C.S := by
    simpa using Eq.symm (C.D.conserves (isCharge h))
  have all : C.Transfers (fun _ => 1) 0 := by simp [Gas.Transfers]
  --> all : C.Transfers (fun x => 1) 0
  have sharp := vec.injective ((C.D.act_eq_smul (isCharge all)).trans (map_smul vec ..).symm)
  --> sharp : (LinearMap.mulRight ℂ (root C.D.Φ)) (hop C.c 0 fun x => 1) = ↑(∑ k, 1 * C.sea k) • (LinearMap.mulRight ℂ (root C.D.Φ)) 1
  have none : hop C.c 0 (fun _ => 0) = 0 := by simp [hop]
  --> none : (hop C.c 0 fun x => 0) = 0
  refine ⟨C.isCAR_electron, ⟨C.D.norm_act_one, fun σ => ?_, fun n => ⟨0, ?_⟩⟩, (C.used_cases · ·),
    fun σ k ne => ?_, sub⟩
  --> σ : Bool  ⊢ HasTotal C.electron (fun i => if (planeWave i).1 = σ then 1 else 0) (↑count) (vec C.S)
  · cases σ <;> simpa [hasTotal_iff, planeWave, none, commute all, number] using sharp
  --> n : Fin 3  ⊢ HasTotal C.electron (fun i => ↑((planeWave i).2 n)) 0 (vec C.S)
  · have := commute (Gas.transfers sub small n)
    --> this : (C.S * hop C.c 0 fun x => ↑(unwrap x n)) = (hop C.c 0 fun x => ↑(unwrap x n)) * C.S
    simp [hasTotal_iff, planeWave, ← this, ← mul_add, hop_add, none]
  --> σ : Bool;  k : Momentum m;  ne : C.used σ k ≠ 0  ⊢ ‖vector e k‖ ≤ R
  · have := small (bif σ then k else -k)
      (by contrapose! ne; /-> ne : C.sea (bif σ then k else -k) = 0 ∧ C.shell (bif σ then k else -k) = 0  ⊢ C.used σ k = 0 -/ simp only [used, Pi.add_apply, ne, add_zero])
    --> this : ‖vector e (bif σ then k else -k)‖ ≤ R
    cases σ <;> simpa using this

/-! ### The infinite gas -/

/-- A trial state for the infinite gas, with the constants of its estimates. -/
structure Trial extends Constants where
  /-- The Fermi momentum. -/
  fermi : ℝ
  /-- No electron is excited beyond this momentum. -/
  cutoff : ℝ
  /-- The strength of the noise at each wave vector. -/
  noise : Space → ℝ
  /-- Any positive function, which weighs the moves of the excited electrons. The best one is the
  square root of their occupations. -/
  profile : Space → ℝ

namespace Trial

variable (T : Trial) {K : ℕ → Finset (Fin 3 → ℤ)}

/-- The gas with the momenta `p`, the occupations `sea` and the potential `v`. -/
def gasOn {G : Type*} (p : G → Space) (sea v : G → ℝ) : Gas G :=
  ⟨sea, fun k => ballIndicator T.cutoff (p k) * (1 - sea k), (‖p ·‖ ^ 2 / 2), v, (T.noise <| p ·),
    (T.profile <| p ·)⟩

/-- The infinite gas. -/
def gas : Gas Space := T.gasOn id (ballIndicator T.fermi) coulombHat

variable (e m K) in
/-- The gas in a box. -/
def box : Gas (Momentum m) := T.gasOn (vector e) (occupied K) (boxPotential e m)

/-- The noise is weak enough, and the constants are valid, even at its jumps. -/
structure IsSound : Prop where
  valid : T.Valid
  fermi : 0 ≤ T.fermi
  noise : ∃ c, ∀ q, 0 < T.noise q ∧ T.noise q ≤ c
  profile : ∃ c, ∀ k, 0 < T.profile k ∧ max |T.profile k| |(T.profile k)⁻¹| ≤ c
  continuous : (∀ᵐ q, ContinuousAt T.noise q) ∧ ∀ᵐ k, ContinuousAt T.profile k
  /-- The bound on the quanta holds with the greatest noise near each `q`. -/
  quanta q : ∃ c, T.gas.free overMomenta q * c < T.quanta ∧ ∀ᶠ p in 𝓝 q, T.noise p ≤ c
  /-- The bound on the electrons holds in the closed shell. -/
  electrons k : T.fermi ≤ ‖k‖ → ‖k‖ ≤ T.cutoff →
    convolve overMomenta T.noise T.gas.sea k < T.electrons
  /-- The bound on the holes holds in the closed Fermi ball. -/
  holes k : ‖k‖ ≤ T.fermi → T.gas.byHole overMomenta T.noise k < T.holes

theorem kinds (k) :
    letI H := T.box e m K
    H.sea k = 1 ∧ H.shell k = 0 ∨ H.sea k = 0 ∧ (H.shell k = 0 ∨ H.shell k = 1) := by
  simp only [box, gasOn, ballIndicator, occupied]; /-> ⊢ (if unwrap k ∈ K m then 1 else 0) = 1 ∧ (if ‖vector e k‖ < T.cutoff then 1 else 0) * (1 - if unwrap k ∈ K m then 1 else 0) = 0 ∨ (if unwrap k ∈ K m then 1 else 0) = 0 ∧ ((if ‖vector e k‖ < T.cutoff then 1 else 0) * (1 - if unwrap k ∈ K m then 1 else 0) = 0 ∨ (if ‖vector e k‖ < T.cutoff then 1 else 0) * (1 - if unwrap k ∈ K m then 1 else 0) = 1) -/ split_ifs <;> simp

variable {T} (h : T.IsSound) (hK : FillsBall (fun m => torusMomentum e (m + 2)) K T.fermi)
include h hK

theorem IsSound.tends :
    TendsCompact e (T.box e · K |>.sea) T.gas.sea ∧
    TendsCompact e (T.box e · K |>.shell) T.gas.shell ∧
    Tends e (T.box e · K |>.noise) T.gas.noise :=
  ⟨tends_occupied hK, (tends_ball _).map (tends_occupied hK) fun a b => a * (1 - b),
    tends_sample h.continuous.1
      fun _ => h.noise.imp fun _ h q _ => (abs_of_pos (h q).1).trans_le (h q).2⟩

variable (he : 0 < cellVolume e)
include he

/-- The attraction within a wave converges. -/
theorem IsSound.tends_attraction :
    TendsCompact e (fun m => (T.box e m K).attraction (perVolume (invVolume e m)))
      (T.gas.attraction overMomenta) := by
  obtain ⟨sea, shell, -⟩ := h.tends hK
  --> sea : TendsCompact e (fun x => (box e x T K).sea) T.gas.sea
  --> shell : TendsCompact e (fun x => (box e x T K).shell) T.gas.shell
  obtain ⟨⟨A, a⟩, B, b⟩ := And.intro shell.2 sea.2
  --> A : ℝ;  a : ∀ᶠ (m : ℕ) in atTop, ∀ (k : Momentum m), (box e m T K).shell k ≠ 0 → ‖vector e k‖ ≤ A
  --> B : ℝ;  b : ∀ᶠ (m : ℕ) in atTop, ∀ (k : Momentum m), (box e m T K).sea k ≠ 0 → ‖vector e k‖ ≤ B
  refine ⟨.of_forall he fun x g near => ?_, A + B, ?_⟩
  --> x : Space;  g : (m : ℕ) → Momentum m;  near : Nears e g x
  --> ⊢ Tendsto (fun m => (box e m T K).attraction (perVolume (invVolume e m)) (g m)) atTop (𝓝 (T.gas.attraction overMomenta x))
  · have pairs := shell.mul (sea.reverse.reflect he near).1
    --> pairs : TendsCompact e (fun m k => (box e m T K).shell k * (box e m T K).sea (-(g m - k))) fun x_1 => T.gas.shell x_1 * T.gas.sea (-(x - x_1))
    simp only [neg_sub] at pairs
    --> pairs : TendsCompact e (fun m k => (box e m T K).shell k * (box e m T K).sea (k - g m)) fun x_1 => T.gas.shell x_1 * T.gas.sea (x_1 - x)
    exact ((pairs.mul (.of_forall he ((tendsWeakly_boxPotential he).convolve he pairs))).sum he).2
  --> ⊢ ∀ᶠ (m : ℕ) in atTop, ∀ (k : Momentum m), (box e m T K).attraction (perVolume (invVolume e m)) k ≠ 0 → ‖vector e k‖ ≤ A + B
  filter_upwards [a, b, eventually_unwrap_sub he A B] with m a b sub q ne
  --> m : ℕ;  a : ∀ (k : Momentum m), (box e m T K).shell k ≠ 0 → ‖vector e k‖ ≤ A
  --> b : ∀ (k : Momentum m), (box e m T K).sea k ≠ 0 → ‖vector e k‖ ≤ B
  --> sub : ∀ (k l : Momentum m), ‖vector e k‖ ≤ A → ‖vector e l‖ ≤ B → unwrap (k - l) = unwrap k - unwrap l ∧ ‖vector e (k - l)‖ ≤ A + B
  --> q : Momentum m;  ne : (box e m T K).attraction (perVolume (invVolume e m)) q ≠ 0
  --> ⊢ ‖vector e q‖ ≤ A + B
  obtain ⟨k, -, ne⟩ := exists_ne_zero_of_sum_ne_zero (right_ne_zero_of_mul ne)
  --> k : Momentum m
  --> ne : (box e m T K).pairs q k * (box e m T K).field (perVolume (invVolume e m)) ((box e m T K).pairs q) k ≠ 0
  obtain ⟨electron, hole⟩ := mul_ne_zero_iff.1 (left_ne_zero_of_mul ne)
  --> electron : (box e m T K).shell k ≠ 0;  hole : (box e m T K).sea (k - q) ≠ 0
  simpa using (sub _ _ (a _ electron) (b _ hole)).2

/-- **The bound on the correlation energy converges.** -/
theorem IsSound.tendsto_correlation :
    Tendsto (fun m => (T.box e m K).correlation (perVolume (invVolume e m)) T.toConstants) atTop
      (𝓝 (T.gas.correlation overMomenta T.toConstants)) := by
  obtain ⟨sea, shell, noise⟩ := h.tends hK
  -- Each ingredient of the formula converges, since products and convolutions preserve that.
  --> sea : TendsCompact e (fun x => (box e x T K).sea) T.gas.sea
  --> shell : TendsCompact e (fun x => (box e x T K).shell) T.gas.shell
  --> noise : Tends e (fun x => (box e x T K).noise) T.gas.noise
  have sum {F f} (h : TendsCompact e F f) := (h.sum he).2
  --> sum : ∀ {F : (m : ℕ) → Momentum m → ℝ} {f : Space → ℝ}, TendsCompact e F f → Tendsto (fun m => perVolume (invVolume e m) (F m)) atTop (𝓝 (overMomenta f))
  have byElectron {F f} (h : TendsCompact e F f) := h.convolve he sea.reverse
  --> byElectron : ∀ {F : (m : ℕ) → Momentum m → ℝ} {f : Space → ℝ}, TendsCompact e F f → TendsCompact e (fun m => convolve (perVolume (invVolume e m)) (F m) fun k => (box e m T K).sea (-k)) (convolve overMomenta f fun x => T.gas.sea (-x))
  have byHole {F f} (h : TendsCompact e F f) := h.reverse.convolve he shell
  --> byHole : ∀ {F : (m : ℕ) → Momentum m → ℝ} {f : Space → ℝ}, TendsCompact e F f → TendsCompact e (fun m => convolve (perVolume (invVolume e m)) (fun k => F m (-k)) (box e m T K).shell) (convolve overMomenta (fun x => f (-x)) T.gas.shell)
  have potential := tendsWeakly_boxPotential he
  --> potential : TendsWeakly e (boxPotential e) coulombHat
  have field {F f} (h : TendsCompact e F f) := Tends.of_forall he (potential.convolve he h)
  --> field : ∀ {F : (m : ℕ) → Momentum m → ℝ} {f : Space → ℝ}, TendsCompact e F f → Tends e (fun m => convolve (perVolume (invVolume e m)) (boxPotential e m) (F m)) (convolve overMomenta coulombHat f)
  have quanta := (byElectron shell).mul noise
  --> quanta : TendsCompact e (fun m k => convolve (perVolume (invVolume e m)) (box e m T K).shell (fun k => (box e m T K).sea (-k)) k * (box e m T K).noise k) fun x => convolve overMomenta T.gas.shell (fun x => T.gas.sea (-x)) x * T.gas.noise x
  have electrons := shell.mul (.of_forall he ((noise.weakly he).convolve he sea))
  --> electrons : TendsCompact e (fun m k => (box e m T K).shell k * convolve (perVolume (invVolume e m)) (box e m T K).noise (box e m T K).sea k) fun x => T.gas.shell x * convolve overMomenta T.gas.noise T.gas.sea x
  have holes := sea.mul (.of_forall he ((noise.reverse.weakly he).convolve he shell))
  --> holes : TendsCompact e (fun m k => (box e m T K).sea k * convolve (perVolume (invVolume e m)) (fun k => (box e m T K).noise (-k)) (box e m T K).shell k) fun x => T.gas.sea x * convolve overMomenta (fun x => T.gas.noise (-x)) T.gas.shell x
  have blocked := (byElectron electrons).map (byHole holes) (· + ·)
  have charges {f : Space → ℝ} {c} (continuous : ∀ᵐ k, ContinuousAt f k)
      (le : ∀ k, 0 < f k ∧ max |f k| |(f k)⁻¹| ≤ c) :=
    have up := shell.mul
      (tends_sample continuous fun _ => ⟨c, fun k _ => le_of_max_le_left (le k).2⟩)
    have down := tends_sample (e := e) (continuous.mono fun k h => h.inv₀ (le k).1.ne')
      fun _ => ⟨c, fun k _ => le_of_max_le_right (le k).2⟩
    ((((sum (electrons.mul ((field up).map down (· * ·)))).add (sum (holes.mul (field sea)))).sub
      ((sum ((h.tends_attraction hK he).mul noise)).const_mul 2)).const_mul T.incoherent).add
      ((sum (((byElectron (shell.mul down)).mul noise).mul
        (field ((byElectron up).mul noise)))).const_mul 2)
  -- The four terms, in their order.
  refine .sub (.add (.add (.const_mul _ (.sub (.add ?_ ?_) (.const_mul _ ?_))) ?_) ?_) ?_
  --> ⊢ Tendsto (fun m => perVolume (invVolume e m) fun k => (box e m T K).electrons (perVolume (invVolume e m)) k * max ((box e m T K).electronLevel (perVolume (invVolume e m)) k + T.electronShift) 0) atTop (𝓝 (overMomenta fun k => T.gas.electrons overMomenta k * max (T.gas.electronLevel overMomenta k + T.electronShift) 0))
  · exact sum (electrons.mul (tends_kinetic.map ((field sea).map (field shell) (· + · / 2))
      fun a b => max (a - b + T.electronShift) 0))
  --> ⊢ Tendsto (fun m => perVolume (invVolume e m) fun k => (box e m T K).holes (perVolume (invVolume e m)) k * max ((box e m T K).holeLevel (perVolume (invVolume e m)) k + T.holeShift) 0) atTop (𝓝 (overMomenta fun k => T.gas.holes overMomenta k * max (T.gas.holeLevel overMomenta k + T.holeShift) 0))
  · exact sum (holes.mul ((field sea).map tends_kinetic fun a b => max (a / 2 - b + T.holeShift) 0))
  --> ⊢ Tendsto (fun m => (box e m T K).number (perVolume (invVolume e m))) atTop (𝓝 (T.gas.number overMomenta))
  · exact (sum quanta).sub (sum (quanta.sq.map (blocked.mul noise) (· + ·)))
  --> ⊢ Tendsto (fun m => (box e m T K).charges (perVolume (invVolume e m)) T.toConstants 1 + (box e m T K).charges (perVolume (invVolume e m)) T.toConstants (box e m T K).profile) atTop (𝓝 (T.gas.charges overMomenta T.toConstants 1 + T.gas.charges overMomenta T.toConstants T.gas.profile))
  · exact (charges (f := 1) (c := 1) (.of_forall fun _ => continuousAt_const) (by simp)).add
      (charges h.continuous.2 h.profile.choose_spec)
  --> ⊢ Tendsto (fun m => perVolume (invVolume e m) fun q => (box e m T K).potential q * (box e m T K).screening (perVolume (invVolume e m)) T.toConstants q) atTop (𝓝 (overMomenta fun q => T.gas.potential q * T.gas.screening overMomenta T.toConstants q))
  · exact (potential ((((byElectron shell).map quanta fun s n => s * (n * (2 + n * √n))).map
      (blocked.map quanta fun b n => b * (3 * √n)) (· + ·)).map
      (byElectron electrons) fun a b => a + b * (8 * T.factor * T.holes))).2
  --> ⊢ Tendsto (fun m => perVolume (invVolume e m) fun q => (box e m T K).potential q * (box e m T K).gain (perVolume (invVolume e m)) q) atTop (𝓝 (overMomenta fun q => T.gas.potential q * T.gas.gain overMomenta q))
  · exact (potential ((byElectron shell).map quanta fun s n => s * (√n * (2 + n)))).2

/-- The constants are valid in large boxes. -/
theorem IsSound.eventually_isWeak :
    ∀ᶠ m in atTop, (T.box e m K).IsWeak (perVolume (invVolume e m)) T.toConstants := by
  obtain ⟨sea, shell, noise⟩ := h.tends hK
  --> sea : TendsCompact e (fun x => (box e x T K).sea) T.gas.sea
  --> shell : TendsCompact e (fun x => (box e x T K).shell) T.gas.shell
  --> noise : Tends e (fun x => (box e x T K).noise) T.gas.noise
  have quanta := (shell.convolve he sea.reverse).eventually_mul_lt he
    (F' := (T.box e · K |>.noise)) h.valid.quanta.1 fun x g near => by
      --> x : Space;  g : (m : ℕ) → Momentum m;  near : Nears e g x
      --> ⊢ ∀ᶠ (m : ℕ) in atTop, convolve (perVolume (invVolume e m)) (box e m T K).shell (fun k => (box e m T K).sea (-k)) (g m) * (box e m T K).noise (g m) < T.quanta
      obtain ⟨c, lt, le⟩ := h.quanta x
      --> c : ℝ;  lt : T.gas.free overMomenta x * c < T.quanta;  le : ∀ᶠ (p : Space) in 𝓝 x, T.noise p ≤ c
      filter_upwards [(((shell.weakly he).convolve he sea.reverse x g near).mul_const
        c).eventually_lt_const lt, Tendsto.eventually near le] with m lt le
      --> m : ℕ
      --> lt : convolve (perVolume (invVolume e m)) (box e m T K).shell (fun k => (box e m T K).sea (-k)) (g m) * c < T.quanta
      --> le : T.noise (vector e (g m)) ≤ c
      exact lt.trans_le' (mul_le_mul_of_nonneg_left le (mul_nonneg (invVolume_pos he).le
        (sum_nonneg fun k _ => mul_nonneg (by grind [T.kinds (e := e) (K := K) k])
          (by dsimp only [box, gasOn, occupied]; /-> k : Momentum m;  x✝ : k ∈ univ  ⊢ 0 ≤ if unwrap (-(g m - k)) ∈ K m then 1 else 0 -/ positivity))))
  -- A limit of excited modes lies in the closed shell, and a limit of holes in the closed ball.
  --> quanta : ∀ᶠ (m : ℕ) in atTop, ∀ (k : Momentum m), convolve (perVolume (invVolume e m)) (box e m T K).shell (fun k => (box e m T K).sea (-k)) k * (box e m T K).noise k < T.quanta
  have electrons := shell.eventually_mul_lt_of_binary he
    (fun _ k => by grind [T.kinds (e := e) (K := K) k]) ((noise.weakly he).convolve he sea)
    h.valid.electrons fun x g near often => h.electrons x
      (le_of_forall_lt_imp_le_of_dense fun r lt => ge_of_tendsto_of_frequently (Tendsto.norm near)
        (often.mp ((hK.1 r lt).mono fun m inside ne =>
          le_of_not_ge fun le => ne (by simp [box, gasOn, occupied, inside _ le]))))
      (le_of_tendsto_of_frequently (Tendsto.norm near)
        (often.mono fun m ne => (ite_ne_right_iff.1 (left_ne_zero_of_mul ne)).1.le))
  --> electrons : ∀ᶠ (m : ℕ) in atTop, ∀ (k : Momentum m), (box e m T K).shell k * convolve (perVolume (invVolume e m)) (box e m T K).noise (box e m T K).sea k < T.electrons
  have holes := sea.eventually_mul_lt_of_binary he
    (fun _ k => by grind [T.kinds (e := e) (K := K) k])
    ((noise.reverse.weakly he).convolve he shell) h.valid.holes fun x g near often =>
      h.holes x (le_of_forall_gt_imp_ge_of_dense fun r lt =>
        le_of_tendsto_of_frequently (Tendsto.norm near)
          (often.mp ((hK.2 r lt).mono fun m inside ne => inside _ (ite_ne_right_iff.1 ne).1)))
  --> holes : ∀ᶠ (m : ℕ) in atTop, ∀ (k : Momentum m), (box e m T K).sea k * convolve (perVolume (invVolume e m)) (fun k => (box e m T K).noise (-k)) (box e m T K).shell k < T.holes
  filter_upwards [quanta, electrons, holes] with m a b c using ⟨h.valid, a, b, c⟩

omit hK in
/-- **The bound from the square root of a density matrix**, for an unpolarised gas. -/
theorem IsSound.not_isLowerBound {b : ℝ}
    (hρ : Tendsto (fun n : ℕ => (n ^ 3 / 2 : ℕ) / (n ^ 3 * cellVolume e)) atTop
      (𝓝 (T.fermi ^ 3 / (6 * π ^ 2))))
    (hb : cellVolume e * (2 * (T.fermi ^ 5 / (20 * π ^ 2) - T.fermi ^ 4 / (8 * π ^ 3)) +
      T.gas.correlation overMomenta T.toConstants) < b) :
    ¬IsLowerBound e (· ^ 3 / 2) b := by
  have grows := tendsto_add_atTop_nat 2
  --> grows : Tendsto (fun a => a + 2) atTop atTop
  choose K sea card using fun m => exists_isFermiSea (n := m + 2) he (by omega) ((m + 2) ^ 3 / 2)
  --> K : ℕ → Finset (Fin 3 → ℤ);  sea : ∀ (m : ℕ), IsFermiSea (⇑(torusMomentum e (m + 2))) (K m)
  --> card : ∀ (m : ℕ), #(K m) = (m + 2) ^ 3 / 2
  have hK := fillsBall_of_isFermiSea he grows h.fermi (.of_forall sea)
    ((hρ.comp grows).congr (by simp [card]))
  --> hK : FillsBall (fun m => ⇑(torusMomentum e (m + 2))) K T.fermi
  obtain ⟨u, lim, le⟩ := exists_tendsto_sea he h.fermi hK
  --> u : ℕ → ℝ;  lim : Tendsto u atTop (𝓝 (T.fermi ^ 5 / (20 * π ^ 2) - T.fermi ^ 4 / (8 * π ^ 3)))
  --> le : ∀ᶠ (m : ℕ) in atTop, invVolume e m * ∑ k, ‖vector e k‖ ^ 2 / 2 * occupied K k - element (invVolume e m) (occupied K) (occupied K) (boxPotential e m) / 2 ≤ u m
  obtain ⟨R, small⟩ := ((h.tends hK).1.map (h.tends hK).2.1 (· + ·)).2
  --> R : ℝ
  --> small : ∀ᶠ (m : ℕ) in atTop, ∀ (k : Momentum m), (box e m T K).sea k + (box e m T K).shell k ≠ 0 → ‖vector e k‖ ≤ R
  refine not_isLowerBound_of_damped he (t := R ^ 2 / 2)
    (((lim.const_mul 2).add (h.tendsto_correlation hK he)).const_mul _) hb
    (Nat.frequently_even.mp ?_)
  -- We use the large boxes with an even number of electrons.
  --> ⊢ ∀ᶠ (x : ℕ) in atTop, Even x → ∃ k h, HasPeriodicState e (x + 2) ((x + 2) ^ 3 / 2) k h ∧ k ≤ R ^ 2 / 2 ∧ k + (∫ (r : Space), h r / ‖r‖ * damping e x r) / 2 ≤ cellVolume e * (2 * u x + (box e x T K).correlation (perVolume (invVolume e x)) T.toConstants)
  filter_upwards [le, small, h.eventually_isWeak hK he, eventually_unwrap_sub he R R,
    sum_occupied_smul he hK ℝ] with m le small weak sub number even
  --> m : ℕ
  --> le : invVolume e m * ∑ k, ‖vector e k‖ ^ 2 / 2 * occupied K k - element (invVolume e m) (occupied K) (occupied K) (boxPotential e m) / 2 ≤ u m
  --> small : ∀ (k : Momentum m), (box e m T K).sea k + (box e m T K).shell k ≠ 0 → ‖vector e k‖ ≤ R
  --> weak : (box e m T K).IsWeak (perVolume (invVolume e m)) T.toConstants
  --> sub : ∀ (k l : Momentum m), ‖vector e k‖ ≤ R → ‖vector e l‖ ≤ R → unwrap (k - l) = unwrap k - unwrap l ∧ ‖vector e (k - l)‖ ≤ R + R
  --> number : ∀ (f : (Fin 3 → ℤ) → ℝ), ∑ k, occupied K k • f (unwrap k) = ∑ j ∈ K m, f j;  even : Even m
  --> ⊢ ∃ k h, HasPeriodicState e (m + 2) ((m + 2) ^ 3 / 2) k h ∧ k ≤ R ^ 2 / 2 ∧ k + (∫ (r : Space), h r / ‖r‖ * damping e m r) / 2 ≤ cellVolume e * (2 * u m + (box e m T K).correlation (perVolume (invVolume e m)) T.toConstants)
  replace sub : NeverWraps m e R := fun k l a b => (sub k l a b).1
  replace small (k) (ne : (T.box e m K).sea k ≠ 0 ∨ (T.box e m K).shell k ≠ 0) :=
    small k (by grind [T.kinds])
  --> small : ∀ (k : Momentum m), (box e m T K).sea k ≠ 0 ∨ (box e m T K).shell k ≠ 0 → ‖vector e k‖ ≤ R
  obtain ⟨n, ⟨P⟩⟩ := nonempty_fermions (T.box e m K).sea
  --> n : ℕ;  P : Fermions (EuclideanSpace ℂ (Finset (Fin n))) (box e m T K).sea
  let C : Ansatz _ _ := ⟨T.box e m K, P, _, invVolume_pos (m := m) he,
    fun _ => (h.noise.choose_spec _).1, T.kinds,
    fun k l ne => (Function.ne_iff.1 (unwrap_injective.ne ne)).elim fun i ne =>
      ⟨_, Gas.transfers sub small i, by simpa⟩⟩
  have suits : C.Suits := ⟨by simp [C, box, gasOn], by simp [C, box, gasOn, boxPotential],
    boxPotential_nonneg he, fun _ => (h.profile.choose_spec _).1⟩
  refine (C.fitsBox (count := (m + 2) ^ 3 / 2)
    (by simpa [card, C, box, gasOn] using number 1) sub small).exists_state he
    (by simpa using Nat.two_mul_div_two_of_even ((even.add even_two).pow_of_ne_zero three_ne_zero))
    ?_
  --> ⊢ boxEnergy C.electron C.used (vec C.S) (invVolume e m) (fun x => ‖vector e x‖ ^ 2 / 2) (boxPotential e m) ≤ 2 * u m + …
  grw [← le]; /-> ⊢ … ≤ 2 * (invVolume e m * ∑ k, ‖vector e k‖ ^ 2 / 2 * occupied K k - element (invVolume e m) (occupied K) (occupied K) (boxPotential e m) / 2) + … -/ exact C.energy_le weak suits

end Trial

end Jellium.Root

end

end Jellium.Upper.Root.Bound

/-!
----------------------------------------------------------------------------------------------------
# Chapter 7. The upper bound from the square root

`Root.Checks.not_isLowerBound` evaluates those integrals.

* `Root.Slices`: The exchange energy of a body of revolution
* `HartreeFock.Densities`: The Fermi momenta of the checker
* `Root.Main`: The value of the bound
-/

section Jellium.Upper.Root.Slices

/-!
# The exchange energy of a body of revolution

We cut the body into slabs, and inscribe a flat ring in each. Between two coaxial discs, the
integral of the inverse squared distance is elementary. By convexity we may replace the squared
difference of the heights in two slabs by its mean.

That gives a bound from below (`le_selfExchange`). We apply it to the electrons of a density wave,
whose attraction to their holes is such an integral. It is the only term of the energy that isn't
made of convolutions of radial functions.
-/

open MeasureTheory Set Real Bornology Jellium.Math Jellium.Boxes

noncomputable section

namespace Jellium.Root

variable {u t Z a b c d : ℝ}

/-! ### Two annuli -/

/-- The product of the least and the largest distance between two coaxial circles. Their squared
radii are `u` and `t`, and their planes are `√Z` apart. -/
def circles (Z u t : ℝ) : ℝ := √((t - u + Z) ^ 2 + 4 * u * Z)

/-- A primitive of `1 / circles Z u t`, in both `u` and `t`. -/
def discs (Z u t : ℝ) : ℝ :=
  u * log (circles Z u t + (t - u + Z)) + t * log (circles Z u t + (u - t + Z)) + circles Z u t / 2

/-- The integral of `1 / circles Z u t`, over `a < u < b` and `c < t < d`. -/
def annuli (Z a b c d : ℝ) : ℝ := discs Z b d - discs Z b c - (discs Z a d - discs Z a c)

theorem circles_comm (Z u t : ℝ) : circles Z u t = circles Z t u := congrArg sqrt (by ring)

section

variable (hZ : 0 < Z) (hu : 0 ≤ u) (ht : 0 ≤ t)
include hZ hu ht

theorem circles_spec :
    circles Z u t ^ 2 = (t - u + Z) ^ 2 + 4 * u * Z ∧ 0 < circles Z u t ∧
    0 < circles Z u t + (t - u + Z) := by
  refine ⟨sq_sqrt (by positivity), ?_⟩
  --> ⊢ 0 < circles Z u t ∧ 0 < circles Z u t + (t - u + Z)
  obtain rfl | hu := hu.eq_or_lt
  --> hu : 0 ≤ 0  ⊢ 0 < circles Z 0 t ∧ 0 < circles Z 0 t + (t - 0 + Z)
  · rw [circles, sub_zero]; /-> ⊢ 0 < √((t + Z) ^ 2 + 4 * 0 * Z) ∧ 0 < √((t + Z) ^ 2 + 4 * 0 * Z) + (t + Z) -/ constructor <;> positivity
  --> hu : 0 < u
  exact ⟨sqrt_pos.2 (by positivity),
    neg_lt_iff_pos_add.1 (lt_sqrt_of_sq_lt (by linarith [mul_pos hu hZ]))⟩

theorem hasDerivAt_circles :
    HasDerivAt (circles Z u) ((t - u + Z) / circles Z u t) t ∧
    HasDerivAt (fun t => log (circles Z u t + (t - u + Z))) (circles Z u t)⁻¹ t := by
  obtain ⟨-, pos, sum⟩ := circles_spec hZ hu ht
  --> pos : 0 < circles Z u t;  sum : 0 < circles Z u t + (t - u + Z)
  have line := ((hasDerivAt_id' t).sub_const u).add_const Z
  --> line : HasDerivAt (fun x => x - u + Z) 1 t
  have root : HasDerivAt (circles Z u) ((t - u + Z) / circles Z u t) t :=
    (((line.fun_pow 2).add_const _).sqrt (sqrt_pos.1 pos).ne').congr_deriv (by rw [circles]; /-> ⊢ ↑2 * (t - u + Z) ^ (2 - 1) * 1 / (2 * √((t - u + Z) ^ 2 + 4 * u * Z)) = (t - u + Z) / √((t - u + Z) ^ 2 + 4 * u * Z) -/ ring)
  exact ⟨root, ((root.fun_add line).log sum.ne').congr_deriv (by field)⟩

theorem hasDerivAt_discs :
    HasDerivAt (discs Z · t) (log (circles Z u t + (t - u + Z)) + 1 / 2) u := by
  obtain ⟨square, pos, sum⟩ := circles_spec hZ hu ht
  --> square : circles Z u t ^ 2 = (t - u + Z) ^ 2 + 4 * u * Z;  pos : 0 < circles Z u t
  --> sum : 0 < circles Z u t + (t - u + Z)
  obtain ⟨root, second⟩ := hasDerivAt_circles hZ ht hu
  --> root : HasDerivAt (circles Z t) ((u - t + Z) / circles Z t u) u
  --> second : HasDerivAt (fun t_1 => log (circles Z t t_1 + (t_1 - t + Z))) (circles Z t u)⁻¹ u
  simp only [funext (circles_comm Z t)] at root second
  --> root : HasDerivAt (fun x => circles Z x t) ((u - t + Z) / circles Z u t) u
  --> second : HasDerivAt (fun t_1 => log (circles Z t_1 t + (t_1 - t + Z))) (circles Z u t)⁻¹ u
  have first := (root.fun_add (((hasDerivAt_id' u).const_sub t).add_const Z)).log sum.ne'
  --> first : HasDerivAt (fun y => log (circles Z y t + (t - y + Z))) (((u - t + Z) / circles Z u t + -1) / (circles Z u t + (t - u + Z))) u
  refine ((((hasDerivAt_id' u).mul first).add (second.const_mul t)).add
    (root.div_const 2)).congr_deriv ?_
  --> ⊢ 1 * log (circles Z u t + (t - u + Z)) + u * (((u - t + Z) / circles Z u t + -1) / (circles Z u t + (t - u + Z))) + t * (circles Z u t)⁻¹ + (u - t + Z) / circles Z u t / 2 = log (circles Z u t + (t - u + Z)) + 1 / 2
  field_simp; /-> ⊢ (circles Z u t * (circles Z u t + (t - u + Z)) * log (circles Z u t + (t - u + Z)) + u * (u - t + Z + -circles Z u t) + t * (circles Z u t + (t - u + Z))) * 2 + (circles Z u t + (t - u + Z)) * (u - t + Z) = circles Z u t * (circles Z u t + (t - u + Z)) * (log (circles Z u t + (t - u + Z)) * 2 + 1) -/ linear_combination -square

end

/-- On a circle, the inverse squared distance is a multiple of Poisson's kernel. -/
theorem circleAverage_inv_sq (hZ : 0 < Z) (x : ℂ) {r : ℝ} (hr : 0 ≤ r) :
    circleAverage (fun y => (‖x - y‖ ^ 2 + Z)⁻¹) 0 r = (circles Z (‖x‖ ^ 2) (r ^ 2))⁻¹ := by
  obtain rfl | hr := hr.eq_or_lt
  --> hr : 0 ≤ 0  ⊢ circleAverage (fun y => (‖x - y‖ ^ 2 + Z)⁻¹) 0 0 = (circles Z (‖x‖ ^ 2) (0 ^ 2))⁻¹
  · simp [circles_comm _ _ 0, circles.eq_1 _ 0, sqrt_sq (show 0 ≤ ‖x‖ ^ 2 + Z by positivity)]
  --> hr : 0 < r
  obtain ⟨square, pos, -⟩ := circles_spec hZ (sq_nonneg ‖x‖) (sq_nonneg r)
  --> square : circles Z (‖x‖ ^ 2) (r ^ 2) ^ 2 = (r ^ 2 - ‖x‖ ^ 2 + Z) ^ 2 + 4 * ‖x‖ ^ 2 * Z
  --> pos : 0 < circles Z (‖x‖ ^ 2) (r ^ 2)
  generalize circles .. = R at *
  -- Find the point `s • x` of the disc whose distances to the circle are proportional to ours.
  --> R : ℝ;  square : R ^ 2 = (r ^ 2 - ‖x‖ ^ 2 + Z) ^ 2 + 4 * ‖x‖ ^ 2 * Z;  pos : 0 < R
  --> ⊢ circleAverage (fun y => (‖x - y‖ ^ 2 + Z)⁻¹) 0 r = R⁻¹
  obtain ⟨s, hs, top, sum⟩ :
      ∃ s > (0 : ℝ), r ^ 2 - ‖s • x‖ ^ 2 = s * R ∧ s * (‖x‖ ^ 2 + r ^ 2 + Z + R) = 2 * r ^ 2 := by
    refine ⟨2 * r ^ 2 / (‖x‖ ^ 2 + r ^ 2 + Z + R), by positivity, ?_, by field⟩
    --> ⊢ r ^ 2 - ‖(2 * r ^ 2 / (‖x‖ ^ 2 + r ^ 2 + Z + R)) • x‖ ^ 2 = 2 * r ^ 2 / (‖x‖ ^ 2 + r ^ 2 + Z + R) * R
    rw [norm_smul, mul_pow, norm_eq_abs, sq_abs]
    --> ⊢ r ^ 2 - (2 * r ^ 2 / (‖x‖ ^ 2 + r ^ 2 + Z + R)) ^ 2 * ‖x‖ ^ 2 = 2 * r ^ 2 / (‖x‖ ^ 2 + r ^ 2 + Z + R) * R
    field_simp
    --> ⊢ (‖x‖ ^ 2 + r ^ 2 + Z + R) ^ 2 - r ^ 2 * 2 ^ 2 * ‖x‖ ^ 2 = 2 * R * (‖x‖ ^ 2 + r ^ 2 + Z + R)
    linear_combination -square
  refine .trans (circleAverage_congr_sphere fun y hy => ?_)
    ((InnerProductSpace.harmonicOnNhd_const R⁻¹).circleAverage_poissonKernel_smul (w := s • x)
      (mem_ball_zero_iff.2 (lt_of_pow_lt_pow_left₀ 2 hr.le (by linarith [mul_pos hs pos]))))
  --> y : ℂ;  hy : y ∈ Metric.sphere 0 |r|
  --> ⊢ (‖x - y‖ ^ 2 + Z)⁻¹ = (poissonKernel 0 (s • x) • fun x => R⁻¹) y
  rw [mem_sphere_zero_iff_norm, abs_of_pos hr] at hy
  --> hy : ‖y‖ = r
  have bottom : ‖y - s • x‖ ^ 2 = s * (‖x - y‖ ^ 2 + Z) := by
    rw [norm_sub_rev, norm_sub_sq_real, norm_sub_sq_real, real_inner_smul_left, hy]; /-> ⊢ ‖s • x‖ ^ 2 - 2 * (s * inner ℝ x y) + r ^ 2 = s * (‖x‖ ^ 2 - 2 * inner ℝ x y + r ^ 2 + Z) -/ linarith
  simp only [Pi.smul_apply', poissonKernel, sub_zero, hy, top, bottom, smul_eq_mul]
  --> ⊢ (‖x - y‖ ^ 2 + Z)⁻¹ = s * R / (s * (‖x - y‖ ^ 2 + Z)) * R⁻¹
  field

/-- The points of the plane whose squared length is between `a` and `b`. -/
def annulus (a b : ℝ) : Set ℂ := norm ⁻¹' Ioo √a √b

theorem isOpen_annulus : IsOpen (annulus a b) := isOpen_Ioo.preimage continuous_norm

/-- An integral over an annulus, from a primitive of the means over its circles. -/
theorem integral_annulus {f : ℂ → ℝ} (F : ℝ → ℝ) (hf : Continuous f) (h : 0 ≤ a ∧ a ≤ b)
    (mean : ∀ r ≥ 0, HasDerivAt F (circleAverage f 0 r) (r ^ 2)) :
    ∫ x in annulus a b, f x = π * (F b - F a) := by
  have le := sqrt_le_sqrt h.2
  --> le : √a ≤ √b
  calc _ = ∫ p in Ioo √a √b ×ˢ Ioo (-π) π, p.1 * f (circleMap 0 p.1 p.2) := by
        rw [← integral_indicator isOpen_annulus.measurableSet,
          ← Complex.integral_comp_polarCoord_symm, ← integral_indicator (by measurability),
          ← integral_indicator (by measurability)]
        --> ⊢ ∫ (x : ℝ × ℝ), polarCoord.target.indicator (fun p => p.1 • (annulus a b).indicator f (↑Complex.polarCoord.symm p)) x = ∫ (x : ℝ × ℝ), (Ioo √a √b ×ˢ Ioo (-π) π).indicator (fun p => p.1 * f (circleMap 0 p.1 p.2)) x
        congr 1 with p
        --> p : ℝ × ℝ  ⊢ polarCoord.target.indicator … p = (Ioo √a √b ×ˢ Ioo (-π) π).indicator … p
        have e : Complex.polarCoord.symm p = circleMap 0 p.1 p.2 := by
          simp [circleMap, Complex.exp_mul_I]
        simp only [indicator, e]; simp [annulus]; /-> ⊢ (if 0 < p.1 ∧ -π < p.2 ∧ p.2 < π then if √a < |p.1| ∧ |p.1| < √b then p.1 * f (circleMap 0 p.1 p.2) else 0 else 0) = if (√a < p.1 ∧ p.1 < √b) ∧ -π < p.2 ∧ p.2 < π then p.1 * f (circleMap 0 p.1 p.2) else 0 -/ grind [sqrt_nonneg a]
    -- In polar coordinates, we first integrate over the angle.
    _ = π * ∫ r in √a..√b, circleAverage f 0 r * (2 * r) := by
      rw [Measure.volume_eq_prod,
        setIntegral_prod _ ((Continuous.integrableOn_Icc (a := (√a, -π)) (b := (√b, π))
          (by unfold circleMap; fun_prop)).mono_set
          fun p h => ⟨⟨h.1.1.le, h.2.1.le⟩, h.1.2.le, h.2.2.le⟩),
        ← intervalIntegral.integral_const_mul]
      --> ⊢ ∫ (x : ℝ) in Ioo √a √b, ∫ (y : ℝ) in Ioo (-π) π, (x, y).1 * f (circleMap 0 (x, y).1 (x, y).2) ∂volume ∂volume = ∫ (x : ℝ) in √a..√b, π * (circleAverage f 0 x * (2 * x))
      simp only [← integral_Ioc_eq_integral_Ioo, ← intervalIntegral.integral_of_le le,
        ← intervalIntegral.integral_of_le (neg_le_self pi_pos.le)]
      --> ⊢ ∫ (x : ℝ) in √a..√b, ∫ (y : ℝ) in -π..π, x * f (circleMap 0 x y) = …
      congr 1 with r
      --> r : ℝ  ⊢ ∫ (y : ℝ) in -π..π, r * f (circleMap 0 r y) = π * (circleAverage f 0 r * (2 * r))
      rw [circleAverage_eq_integral_add (-π),
        intervalIntegral.integral_comp_add_right (f <| circleMap 0 r ·),
        show 2 * π + -π = π by ring]
      --> ⊢ … = π * (((2 * π)⁻¹ • ∫ (x : ℝ) in 0 + -π..π, f (circleMap 0 r x)) * (2 * r))
      simp; /-> ⊢ r * ∫ (x : ℝ) in -π..π, f (circleMap 0 r x) = π * ((π⁻¹ * 2⁻¹ * ∫ (x : ℝ) in -π..π, f (circleMap 0 r x)) * (2 * r)) -/ field
    _ = _ := by
      rw [intervalIntegral.integral_eq_sub_of_hasDerivAt (f := fun r => F (r ^ 2))
          (fun r hr => ?_) (Continuous.intervalIntegrable (by fun_prop) ..),
        sq_sqrt h.1, sq_sqrt (h.1.trans h.2)]
      --> r : ℝ;  hr : r ∈ uIcc √a √b  ⊢ HasDerivAt (fun r => F (r ^ 2)) (circleAverage f 0 r * (2 * r)) r
      exact ((mean r ((sqrt_nonneg a).trans (uIcc_of_le le ▸ hr).1)).comp (h := (· ^ 2)) r
        (hasDerivAt_pow 2 r)).congr_deriv (by simp)

/-- **The integral between two coaxial annuli.** -/
theorem integral_annuli (hZ : 0 < Z) (h : 0 ≤ a ∧ a ≤ b) (h' : 0 ≤ c ∧ c ≤ d) :
    ∫ x in annulus a b, ∫ y in annulus c d, (‖x - y‖ ^ 2 + Z)⁻¹ = π ^ 2 * annuli Z a b c d := by
  have inner (x : ℂ) := integral_annulus (f := fun y => (‖x - y‖ ^ 2 + Z)⁻¹) _
    (.inv₀ (by fun_prop) fun _ => by positivity) h' fun r hr =>
      circleAverage_inv_sq hZ x hr ▸ (hasDerivAt_circles hZ (sq_nonneg _) (sq_nonneg _)).2
  --> inner : ∀ (x : ℂ), ∫ (x_1 : ℂ) in annulus c d, (‖x - x_1‖ ^ 2 + Z)⁻¹ = π * (log (circles Z (‖x‖ ^ 2) d + (d - ‖x‖ ^ 2 + Z)) - log (circles Z (‖x‖ ^ 2) c + (c - ‖x‖ ^ 2 + Z)))
  have continuous {t} (ht) := Continuous.log (by unfold circles; /-> t : ℝ;  ht : 0 ≤ t  ⊢ Continuous fun x => √((t - ‖x‖ ^ 2 + Z) ^ 2 + 4 * ‖x‖ ^ 2 * Z) + (t - ‖x‖ ^ 2 + Z) -/ fun_prop)
    fun x : ℂ => (circles_spec (t := t) hZ (sq_nonneg ‖x‖) ht).2.2.ne'
  --> continuous : ∀ {t : ℝ}, 0 ≤ t → Continuous fun x => log (circles Z (‖x‖ ^ 2) t + (t - ‖x‖ ^ 2 + Z))
  have hd := h'.1.trans h'.2
  --> hd : 0 ≤ d
  simp only [inner, integral_const_mul]
  --> ⊢ π * ∫ (a : ℂ) in annulus a b, log (circles Z (‖a‖ ^ 2) d + (d - ‖a‖ ^ 2 + Z)) - log (circles Z (‖a‖ ^ 2) c + (c - ‖a‖ ^ 2 + Z)) = π ^ 2 * annuli Z a b c d
  rw [integral_annulus (fun u => discs Z u d - discs Z u c)
    ((continuous hd).fun_sub (continuous h'.1)) h fun r _ => ?_, ← mul_assoc, sq, annuli]
  --> r : ℝ;  x✝ : r ≥ 0
  --> ⊢ HasDerivAt (fun u => discs Z u d - discs Z u c) (circleAverage (fun i => log (circles Z (‖i‖ ^ 2) d + (d - ‖i‖ ^ 2 + Z)) - log (circles Z (‖i‖ ^ 2) c + (c - ‖i‖ ^ 2 + Z))) 0 r) (r ^ 2)
  refine ((hasDerivAt_discs hZ (sq_nonneg r) hd).sub
    (hasDerivAt_discs hZ (sq_nonneg r) h'.1)).congr_deriv ?_
  --> ⊢ log (circles Z (r ^ 2) d + (d - r ^ 2 + Z)) + 1 / 2 - (log (circles Z (r ^ 2) c + (c - r ^ 2 + Z)) + 1 / 2) = circleAverage … 0 r
  exact (circleAverage_const_on_circle (by simp +contextual)).symm

/-! ### Rings in a body -/

/-- A ring of thickness `h`, above the height `z`. -/
def flatRing (h z a b : ℝ) : Set (ℝ × ℂ) := Ioc z (z + h) ×ˢ annulus a b

/-- A lower bound on the integral between two flat rings. We replace the inverse by its tangent at
the mean `Z` of the squared difference of the heights. -/
theorem le_integral_flatRings {h z z' : ℝ} (pos : 0 < h) (hab : 0 ≤ a ∧ a ≤ b)
    (hcd : 0 ≤ c ∧ c ≤ d) :
    letI v (p : (ℝ × ℂ) × ℝ × ℂ) := (‖p.1.2 - p.2.2‖ ^ 2 + (p.1.1 - p.2.1) ^ 2)⁻¹
    IntegrableOn v (flatRing h z a b ×ˢ flatRing h z' c d) →
    (π * h) ^ 2 * annuli ((z - z') ^ 2 + h ^ 2 / 6) a b c d ≤
      ∫ p in flatRing h z a b ×ˢ flatRing h z' c d, v p := fun integrable => by
  --> ⊢ (π * h) ^ 2 * annuli ((z - z') ^ 2 + h ^ 2 / 6) a b c d ≤ ∫ (p : (ℝ × ℂ) × ℝ × ℂ) in flatRing h z a b ×ˢ flatRing h z' c d, (fun p => (‖p.1.2 - p.2.2‖ ^ 2 + (p.1.1 - p.2.1) ^ 2)⁻¹) p
  set Z := (z - z') ^ 2 + h ^ 2 / 6 with eq
  --> ⊢ (π * h) ^ 2 * annuli Z a b c d ≤ …
  have hZ : 0 < Z := by positivity
  have bounded (z a b) : IsBounded (flatRing h z a b) :=
    (Metric.isBounded_Ioc ..).prod (Metric.isBounded_ball.subset fun _ h => mem_ball_zero_iff.2 h.2)
  -- The tangent has two terms, and the integral of the second vanishes.
  let term (n : ℕ) (p : (ℝ × ℂ) × ℝ × ℂ) :=
    (Z - (p.1.1 - p.2.1) ^ 2) ^ n * (‖p.1.2 - p.2.2‖ ^ 2 + Z)⁻¹ ^ (n + 1)
  have each (n) : IntegrableOn (term n) (flatRing h z a b ×ˢ flatRing h z' c d) :=
    (ContinuousOn.integrableOn_compact ((bounded ..).prod (bounded ..)).isCompact_closure
      (by fun_prop (disch := intros; positivity))).mono_set subset_closure
  have product (n) : ∫ p in flatRing h z a b ×ˢ flatRing h z' c d, term n p =
      (∫ s in z..z + h, ∫ t in z'..z' + h, (Z - (s - t) ^ 2) ^ n) *
        ∫ x in annulus a b, ∫ y in annulus c d, (‖x - y‖ ^ 2 + Z)⁻¹ ^ (n + 1) := by
    simp only [intervalIntegral.integral_of_le (le_add_of_nonneg_right pos.le),
      ← setIntegral_prod_mul]
    --> ⊢ … = ∫ (z : ℝ × ℂ) in Ioc z (z + h) ×ˢ annulus a b, ∫ (z_1 : ℝ × ℂ) in Ioc z' (z' + h) ×ˢ annulus c d, (Z - (z.1 - z_1.1) ^ 2) ^ n * (‖z.2 - z_1.2‖ ^ 2 + Z)⁻¹ ^ (n + 1) ∂volume.prod volume ∂volume.prod volume
    exact setIntegral_prod _ (each n)
  refine le_of_eq_of_le ?_ (setIntegral_mono_ae ((each 0).add (each 1)) integrable ?_)
  --> ⊢ (π * h) ^ 2 * annuli Z a b c d = ∫ (x : (ℝ × ℂ) × ℝ × ℂ) in …, (term 0 + term 1) x
  · have mean : ∫ s in z..z + h, ∫ t in z'..z' + h, (Z - (s - t) ^ 2) = 0 := by
      simp (disch := exact Continuous.intervalIntegrable (by fun_prop) ..) only
        [intervalIntegral.integral_sub, intervalIntegral.integral_comp_sub_left (· ^ 2),
          integral_pow, intervalIntegral.integral_div, intervalIntegral.integral_const, smul_eq_mul,
          intervalIntegral.integral_comp_sub_right (· ^ 3), Nat.reduceAdd, eq]
      --> ⊢ (z + h - z) * ((z' + h - z') * ((z - z') ^ 2 + h ^ 2 / 6)) - (((z + h - z') ^ 4 - (z - z') ^ 4) / (↑3 + 1) - ((z + h - (z' + h)) ^ 4 - (z - (z' + h)) ^ 4) / (↑3 + 1)) / (↑2 + 1) = 0
      ring
    rw [integral_add' (each 0) (each 1)]
    --> ⊢ (π * h) ^ 2 * annuli Z a b c d = (∫ (a : (ℝ × ℂ) × ℝ × ℂ) in …, term 0 a) + ∫ (a : (ℝ × ℂ) × ℝ × ℂ) in flatRing h z a b ×ˢ flatRing h z' c d, term 1 a
    simp only [product, zero_add, pow_one, mean, integral_annuli hZ hab hcd]
    --> ⊢ (π * h) ^ 2 * annuli Z a b c d = (∫ (s : ℝ) in z..z + h, ∫ (t : ℝ) in z'..z' + h, (Z - (s - t) ^ 2) ^ 0) * (π ^ 2 * annuli Z a b c d) + 0 * ∫ (x : ℂ) in annulus a b, ∫ (y : ℂ) in annulus c d, (‖x - y‖ ^ 2 + Z)⁻¹ ^ (1 + 1)
    simp
    --> ⊢ (π * h) ^ 2 * annuli Z a b c d = h * h * (π ^ 2 * annuli Z a b c d)
    ring
  -- Almost all pairs have different heights.
  --> ⊢ term 0 + term 1 ≤ᵐ[volume] fun p => (‖p.1.2 - p.2.2‖ ^ 2 + (p.1.1 - p.2.1) ^ 2)⁻¹
  have apart : ∀ᵐ p : (ℝ × ℂ) × ℝ × ℂ, p.2.1 ≠ p.1.1 :=
    (Measure.ae_prod_iff_ae_ae (by measurability)).2 <|
      .of_forall fun p => Measure.quasiMeasurePreserving_fst.ae (Measure.ae_ne _ p.1)
  filter_upwards [apart] with p ne
  --> p : (ℝ × ℂ) × ℝ × ℂ;  ne : p.2.1 ≠ p.1.1
  --> ⊢ (term 0 + term 1) p ≤ (‖p.1.2 - p.2.2‖ ^ 2 + (p.1.1 - p.2.1) ^ 2)⁻¹
  have := sub_ne_zero.2 ne.symm
  --> this : p.1.1 - p.2.1 ≠ 0
  simp only [term, Pi.add_apply, zero_add, Nat.reduceAdd]
  --> ⊢ (Z - (p.1.1 - p.2.1) ^ 2) ^ 0 * (‖p.1.2 - p.2.2‖ ^ 2 + Z)⁻¹ ^ 1 + (Z - (p.1.1 - p.2.1) ^ 2) ^ 1 * (‖p.1.2 - p.2.2‖ ^ 2 + Z)⁻¹ ^ 2 ≤ …
  field_simp
  --> ⊢ (‖p.1.2 - p.2.2‖ ^ 2 + Z + (Z - (p.1.1 - p.2.1) ^ 2)) * … ≤ (‖p.1.2 - p.2.2‖ ^ 2 + Z) ^ 2
  linarith [sq_nonneg (Z - (p.1.1 - p.2.1) ^ 2)]

/-- The integral of the inverse squared distance, over the pairs of points in a set. -/
def selfExchange (S : Set Space) : ℝ := ∫ p in S ×ˢ S, (‖p.1 - p.2‖ ^ 2)⁻¹

variable {S T : Set Space} (hS : IsBounded S)
include hS

/-- The integral `selfExchange` converges for a bounded set. -/
theorem integrableOn_selfExchange :
    IntegrableOn (fun p : Space × Space => (‖p.1 - p.2‖ ^ 2)⁻¹) (S ×ˢ S) := by
  obtain ⟨R, sub⟩ := hS.subset_closedBall 0
  --> R : ℝ;  sub : S ⊆ Metric.closedBall 0 R
  have cut {v : Space → ℝ} (hv : LocallyIntegrable v) (R) :=
    (hv.integrableOn_isCompact (isCompact_closedBall 0 R)).integrable_indicator
      measurableSet_closedBall
  --> cut : ∀ {v : Space → ℝ}, LocallyIntegrable v volume → ∀ (R : ℝ), Integrable ((Metric.closedBall 0 R).indicator v) volume
  refine (((cut (locallyIntegrable_const (4 * π)⁻¹) R).convolution_integrand (.mul ℝ ℝ)
    (cut locallyIntegrable_coulombHat (R + R))).integrableOn.congr_fun (fun p h => ?_)
    (measurableSet_closedBall.prod measurableSet_closedBall)).mono_set (prod_mono sub sub)
  --> p : Space × Space;  h : p ∈ Metric.closedBall 0 R ×ˢ Metric.closedBall 0 R
  --> ⊢ ((ContinuousLinearMap.mul ℝ ℝ) ((Metric.closedBall 0 R).indicator (fun x => (4 * π)⁻¹) p.2)) ((Metric.closedBall 0 (R + R)).indicator coulombHat (p.1 - p.2)) = (‖p.1 - p.2‖ ^ 2)⁻¹
  simp only [mem_prod, mem_closedBall_zero_iff] at h
  --> h : ‖p.1‖ ≤ R ∧ ‖p.2‖ ≤ R
  simp [h, norm_sub_le_of_le h.1 h.2, coulombHat]
  --> ⊢ π⁻¹ * 4⁻¹ * (4 * π / ‖p.1 - p.2‖ ^ 2) = (‖p.1 - p.2‖ ^ 2)⁻¹
  field

theorem selfExchange_mono (sub : T ⊆ S) : selfExchange T ≤ selfExchange S :=
  setIntegral_mono_set (integrableOn_selfExchange hS) (.of_forall fun _ => by positivity)
    (prod_mono sub sub).eventuallyLE

/-- The exchange integral of a set of momenta is a multiple of `selfExchange`. -/
theorem selfExchange_eq (meas : MeasurableSet S) :
    overMomenta (fun k => S.indicator 1 k * convolve overMomenta coulombHat (S.indicator 1) k) =
      selfExchange S / (16 * π ^ 5) := by
  rw [selfExchange, Measure.volume_eq_prod, setIntegral_prod _ (integrableOn_selfExchange hS)]
  --> ⊢ … = (∫ (x : Space) (y : Space) in S, (‖(x, y).1 - (x, y).2‖ ^ 2)⁻¹) / (16 * π ^ 5)
  simp only [overMomenta, convolve, ← integral_div, ← integral_const_mul]
  --> ⊢ ∫ (a : Space) (a_1 : Space), ((2 * π) ^ 3)⁻¹ * (S.indicator 1 a * (((2 * π) ^ 3)⁻¹ * (coulombHat a_1 * S.indicator 1 (a - a_1)))) = ∫ (a : Space) (a_1 : Space) in S, (‖a - a_1‖ ^ 2)⁻¹ / (16 * π ^ 5)
  simp only [← integral_indicator meas]
  --> ⊢ … = ∫ (x : Space), S.indicator (fun a => ∫ (x : Space), S.indicator (fun a_1 => (‖a - a_1‖ ^ 2)⁻¹ / (16 * π ^ 5)) x ∂volume) x ∂volume
  congr 1 with k
  --> k : Space
  --> ⊢ ∫ (a : Space), ((2 * π) ^ 3)⁻¹ * (S.indicator 1 k * (((2 * π) ^ 3)⁻¹ * (coulombHat a * S.indicator 1 (k - a)))) = S.indicator … k
  by_cases hk : k ∈ S; swap; /-> hk : k ∉ S -/ simp [hk]
  --> hk : k ∈ S
  rw [indicator_of_mem hk, indicator_of_mem hk, ← integral_sub_left_eq_self _ _ k]
  --> ⊢ ∫ (x : Space), ((2 * π) ^ 3)⁻¹ * (1 k * (((2 * π) ^ 3)⁻¹ * (coulombHat (k - x) * S.indicator 1 (k - (k - x))))) ∂volume = ∫ (x : Space), S.indicator (fun a => (‖k - a‖ ^ 2)⁻¹ / (16 * π ^ 5)) x ∂volume
  congr 1 with l
  --> l : Space
  --> ⊢ ((2 * π) ^ 3)⁻¹ * (1 k * (((2 * π) ^ 3)⁻¹ * (coulombHat (k - l) * S.indicator 1 (k - (k - l))))) = S.indicator … l
  by_cases hl : l ∈ S <;> simp [hl, coulombHat]
  --> hl : l ∈ S
  --> ⊢ ((2 * π) ^ 3)⁻¹ * (((2 * π) ^ 3)⁻¹ * (4 * π / ‖k - l‖ ^ 2)) = (‖k - l‖ ^ 2)⁻¹ / (16 * π ^ 5)
  field

/-- **Inscribed rings bound the exchange energy from below.** Their axis passes through 0 and `q`,
and we measure their heights from `q`. -/
theorem le_selfExchange (q : Space) (n : ℕ) {h z : ℝ} {a b : ℕ → ℝ} (pos : 0 < h)
    (radii : ∀ i, 0 ≤ a i ∧ a i ≤ b i)
    (inside : ∀ i : ℕ, ∀ s ∈ Ioc (i * h - z) (i * h - z + h), ∀ u ∈ Ioo (a i) (b i), ∀ k,
      ‖k‖ ^ 2 = u + (s + ‖q‖) ^ 2 → ‖k - q‖ ^ 2 = u + s ^ 2 → k ∈ S) :
    (π * h) ^ 2 * ∑ i ∈ Finset.range n, ∑ j ∈ Finset.range n,
      annuli (((i - j) * h) ^ 2 + h ^ 2 / 6) (a i) (b i) (a j) (b j) ≤ selfExchange S := by
  -- First we choose cylindrical coordinates.
  obtain ⟨U, axis⟩ : ∃ U : WithLp 2 (ℝ × ℂ) ≃ₗᵢ[ℝ] Space, U (.toLp 2 (‖q‖, 0)) = q := by
    let V : _ ≃ₗᵢ[ℝ] Space := ((stdOrthonormalBasis ℝ (WithLp 2 (ℝ × ℂ))).reindex
      (finCongr (by simp [(WithLp.linearEquiv 2 ℝ (ℝ × ℂ)).finrank_eq]))).repr
    have turn := Submodule.reflection_sub (v := V (.toLp 2 (‖q‖, 0))) (w := q) (by simp)
    --> turn : (ℝ ∙ (V (WithLp.toLp 2 (‖q‖, 0)) - q))ᗮ.reflection (V (WithLp.toLp 2 (‖q‖, 0))) = q
    exact ⟨V.trans _, (V.trans_apply ..).trans turn⟩
  let φ := ((MeasurableEquiv.toLp 2 _).trans U.toMeasurableEquiv).trans (.addRight q)
  have apply (p) : φ p = U (.toLp 2 p) + q := rfl
  have length (p) : ‖U p‖ ^ 2 = ‖p.snd‖ ^ 2 + p.fst ^ 2 := by
    simp [WithLp.prod_norm_sq_eq_of_L2, add_comm]
  have keeps : MeasurePreserving φ := (measurePreserving_add_right _ q).comp
    (U.measurePreserving.comp (WithLp.volume_preserving_toLp ..))
  let ring (i : ℕ) := flatRing h (i * h - z) (a i) (b i)
  have sub (i) : ring i ⊆ φ ⁻¹' S := fun p hp =>
    inside i _ hp.1 _ ⟨lt_sq_of_sqrt_lt hp.2.1, (lt_sqrt (norm_nonneg _)).1 hp.2.2⟩ _
      (by simpa [axis, apply] using length (.toLp 2 p + .toLp 2 (‖q‖, 0)))
      (by simpa [apply] using length (.toLp 2 p))
  have order {i j p} (hi : p ∈ ring i) (hj : p ∈ ring j) : i < j + 1 := by
    rify; /-> ⊢ ↑i < ↑j + 1 -/ nlinarith [hi.1.1, hj.1.2]
  have meas (i) : MeasurableSet (ring i) := measurableSet_Ioc.prod isOpen_annulus.measurableSet
  -- The pairs of rings are disjoint parts of the integral.
  have embeds := φ.measurableEmbedding.prodMap φ.measurableEmbedding
  --> embeds : MeasurableEmbedding (Prod.map ⇑φ ⇑φ)
  have whole := ((keeps.prod keeps).integrableOn_comp_preimage embeds).2
    (integrableOn_selfExchange hS)
  --> whole : IntegrableOn ((fun p => (‖p.1 - p.2‖ ^ 2)⁻¹) ∘ Prod.map ⇑φ ⇑φ) (Prod.map ⇑φ ⇑φ ⁻¹' S ×ˢ S) (volume.prod volume)
  refine le_of_le_of_eq ?_ ((keeps.prod keeps).setIntegral_preimage_emb embeds ..)
  --> ⊢ … ≤ ∫ (x : (ℝ × ℂ) × ℝ × ℂ) in Prod.map ⇑φ ⇑φ ⁻¹' S ×ˢ S, (‖(Prod.map (⇑φ) (⇑φ) x).1 - (Prod.map (⇑φ) (⇑φ) x).2‖ ^ 2)⁻¹ ∂volume.prod volume
  simp only [Function.comp_def, Prod.map_fst, Prod.map_snd, apply, add_sub_add_right_eq_sub,
    ← map_sub, length] at whole ⊢
  --> whole : IntegrableOn (fun x => (‖(WithLp.toLp 2 x.1 - WithLp.toLp 2 x.2).snd‖ ^ 2 + (WithLp.toLp 2 x.1 - WithLp.toLp 2 x.2).fst ^ 2)⁻¹) (Prod.map ⇑φ ⇑φ ⁻¹' S ×ˢ S) (volume.prod volume)
  --> ⊢ … ≤ ∫ (x : (ℝ × ℂ) × ℝ × ℂ) in Prod.map ⇑φ ⇑φ ⁻¹' S ×ˢ S, (‖(WithLp.toLp 2 x.1 - WithLp.toLp 2 x.2).snd‖ ^ 2 + (WithLp.toLp 2 x.1 - WithLp.toLp 2 x.2).fst ^ 2)⁻¹ ∂volume.prod volume
  have part (x : ℕ × ℕ) := prod_mono (sub x.1) (sub x.2)
  --> part : ∀ (x : ℕ × ℕ), ring x.1 ×ˢ ring x.2 ⊆ (⇑φ ⁻¹' S) ×ˢ (⇑φ ⁻¹' S)
  refine le_trans ?_
    (setIntegral_mono_set (s := ⋃ x ∈ Finset.range n ×ˢ Finset.range n, ring x.1 ×ˢ ring x.2) whole
      (.of_forall fun _ => by positivity) (iUnion₂_subset fun x _ => part x).eventuallyLE)
  --> ⊢ … ≤ ∫ (x : (ℝ × ℂ) × ℝ × ℂ) in ⋃ x ∈ Finset.range n ×ˢ Finset.range n, ring x.1 ×ˢ ring x.2, … ∂volume.prod volume
  rw [integral_biUnion_finset _ (fun _ _ => (meas _).prod (meas _))
      (fun x _ y _ ne => disjoint_left.2 fun p hx hy => ne ?_) fun x _ => whole.mono_set (part x),
    ← Finset.sum_product', Finset.mul_sum]
  --> ⊢ ∑ i ∈ Finset.range n ×ˢ Finset.range n, (π * h) ^ 2 * annuli (((↑i.1 - ↑i.2) * h) ^ 2 + h ^ 2 / 6) (a i.1) (b i.1) (a i.2) (b i.2) ≤ ∑ i ∈ Finset.range n ×ˢ Finset.range n, ∫ (x : (ℝ × ℂ) × ℝ × ℂ) in ring i.1 ×ˢ ring i.2, … ∂volume.prod volume
  · refine Finset.sum_le_sum fun x _ =>
      le_of_eq_of_le ?_ (le_integral_flatRings pos (radii _) (radii _) (whole.mono_set (part x)))
    --> x : ℕ × ℕ;  x✝ : x ∈ Finset.range n ×ˢ Finset.range n
    --> ⊢ (π * h) ^ 2 * annuli (((↑x.1 - ↑x.2) * h) ^ 2 + h ^ 2 / 6) (a x.1) (b x.1) (a x.2) (b x.2) = (π * h) ^ 2 * annuli ((↑x.1 * h - z - (↑x.2 * h - z)) ^ 2 + h ^ 2 / 6) (a x.1) (b x.1) (a x.2) (b x.2)
    rw [sub_sub_sub_cancel_right, sub_mul]
  --> x : ℕ × ℕ;  x✝¹ : x ∈ ↑(Finset.range n ×ˢ Finset.range n);  y : ℕ × ℕ
  --> x✝ : y ∈ ↑(Finset.range n ×ˢ Finset.range n);  ne : x ≠ y;  p : (ℝ × ℂ) × ℝ × ℂ
  --> hx : p ∈ (fun x => ring x.1 ×ˢ ring x.2) x;  hy : p ∈ (fun x => ring x.1 ×ˢ ring x.2) y  ⊢ x = y
  have := And.intro (order hx.1 hy.1) (order hy.1 hx.1)
  --> this : x.1 < y.1 + 1 ∧ y.1 < x.1 + 1
  have := And.intro (order hx.2 hy.2) (order hy.2 hx.2)
  --> this : x.2 < y.2 + 1 ∧ y.2 < x.2 + 1
  ext <;> omega

end Jellium.Root

end

end Jellium.Upper.Root.Slices

section Jellium.Upper.HartreeFock.Densities

/-!
# The Fermi momenta of the checker

The general upper bounds take a Fermi momentum `k` for each spin, and ask that the density of that
spin tend to `k ^ 3 / (6 π ^ 2)`. Here we verify that for the checker's formula.
-/

open Numerics Filter Topology Real

namespace Jellium.HartreeFock

/-- The checker's Fermi momentum has the density of a fraction `x` of the electrons. -/
theorem tendsto_density (hv : 0 < cell_volume) {M : ℕ → ℕ} {x : ℝ}
    (h : Tendsto (fun n => (M n : ℝ) / n ^ 3) atTop (𝓝 x)) :
    Tendsto (fun n => M n / (n ^ 3 * cell_volume)) atTop (𝓝 (up_momentum x ^ 3 / (6 * π ^ 2))) := by
  suffices up_momentum x ^ 3 / (6 * π ^ 2) = x / cell_volume by
    --> this : up_momentum x ^ 3 / (6 * π ^ 2) = x / cell_volume
    simpa only [this, div_div] using h.div_const cell_volume
  obtain rfl | hx := (ge_of_tendsto' (b := 0) h fun _ => by positivity).eq_or_lt
  --> h : Tendsto (fun n => ↑(M n) / ↑n ^ 3) atTop (𝓝 0)
  --> ⊢ up_momentum 0 ^ 3 / (6 * π ^ 2) = 0 / cell_volume
  · simp [up_momentum]
  --> hx : 0 < x
  rw [up_momentum, ite_eq_left hx, ← exp_nat_mul, Nat.cast_ofNat, mul_div_cancel₀ _ three_ne_zero,
    exp_log (by positivity)]
  --> ⊢ 6 * π ^ 2 * x / cell_volume / (6 * π ^ 2) = x / cell_volume
  field

/-- The checker's Fermi momenta have the densities of both spins, where `true` stands for up. -/
theorem tendsto_densities (hv : 0 < cell_volume) {up : ℕ → ℕ} (hle : ∀ n, up n ≤ n ^ 3)
    (hup : Tendsto (fun n => (up n : ℝ) / n ^ 3) atTop (𝓝 spin_fraction)) :
    ∀ s, Tendsto (fun n => (bif s then up n else n ^ 3 - up n : ℕ) / (n ^ 3 * cell_volume)) atTop
      (𝓝 (up_momentum (bif s then spin_fraction else 1 - spin_fraction) ^ 3 / (6 * π ^ 2)))
  | true => tendsto_density hv hup
  | false => tendsto_density hv
    ((hup.const_sub 1).congr' ((eventually_ne_atTop 0).mono fun n hn => by simp [hle, sub_div, hn]))

end Jellium.HartreeFock

end Jellium.Upper.HartreeFock.Densities

section Jellium.Upper.Root.Main

/-!
# The value of the bound

Every table of the checker encloses one function of `Formula.lean`.

So the proofs only combine the rules of `Boxes/Enclosure.lean`, in the order in which that formula
combines its functions.
-/

open MeasureTheory Filter Finset Real Numerics Jellium.Boxes
open scoped Shortcuts Topology

noncomputable section

namespace Jellium.Root

/-- What numerics.py asserts for the upper bound. -/
structure Checks : Prop where
  /-- The cutoff lies beyond the Fermi surface, and the noise and the profile are positive. -/
  scales : 0 < cell_volume ∧ 0 < up_step ∧ up_fermi ≤ up_layers * up_step ∧ 0 < up_slabs ∧
    ∀ i < up_reach + 1, 0 < up_strength i ∧ 0 < up_choice i
  /-- The constants are in their ranges, as in `Constants.Valid`. -/
  ranges : (0 < up_most_quanta ∧ up_most_quanta ≤ 1) ∧ 0 < up_most_electrons ∧ 0 < up_most_holes ∧
    4 * up_most_holes * up_most_electrons < 1 ∧ 0 ≤ up_electron_shift + up_hole_shift
  /-- The number of quanta is bounded, also with the noise of the layer before. -/
  quanta : ∀ i < up_reach, up_free 1 i * max (up_noise (i - 1)) (up_noise i) < up_most_quanta
  /-- The numbers of electrons outside the sea, and of holes in it, are bounded. -/
  rates : ∀ i < up_layers + 1, (up_radius 1 i ≤ up_fermi ∨ up_rate 1 1 i < up_most_electrons) ∧
    (up_fermi < up_radius 0 i ∨ up_rate 0 1 i < up_most_holes)
  /-- Each layer lies in its band. -/
  bands : ∀ i < up_reach, up_border (up_band i) ≤ i ∧ i < up_border (up_band i + 1)
  lt_bound : cell_volume * (2 * up_sea spin_fraction +
    (2 * up_levels + (up_charges 0 + up_charges 1) + up_screening - up_gain)) < upper_bound

/-- The trial state of the certificate. -/
def chosen : Trial :=
  ⟨⟨up_most_quanta, up_most_electrons, up_most_holes, up_electron_shift, up_hole_shift⟩,
    up_fermi, up_layers * up_step, (up_noise <| layer ·), (up_profile 1 <| layer ·)⟩

/-- The electrons of a density wave. -/
def crescent (q : Space) : Set Space :=
  {k | ‖k‖ < up_layers * up_step ∧ up_fermi ≤ ‖k‖ ∧ ‖k - q‖ < up_fermi}

theorem crescent_subset (q) : crescent q ⊆ Metric.ball 0 (up_layers * up_step) :=
  fun _ h => mem_ball_zero_iff.2 h.1

/-- The attraction is the exchange integral of the crescent with itself. -/
theorem attraction_eq (q) :
    chosen.gas.attraction overMomenta q = selfExchange (crescent q) / (16 * π ^ 5) := by
  have pairs : chosen.gas.pairs q = (crescent q).indicator 1 := by
    ext k
    --> k : Space  ⊢ chosen.gas.pairs q k = (crescent q).indicator 1 k
    dsimp only [Gas.pairs, Trial.gas, Trial.gasOn, chosen, id]
    --> ⊢ ballIndicator (↑up_layers * up_step) k * (1 - ballIndicator up_fermi k) * ballIndicator up_fermi (k - q) = (crescent q).indicator 1 k
    simp [ballIndicator, crescent, Set.indicator]
    --> ⊢ (if ‖k - q‖ < up_fermi then if ‖k‖ < ↑up_layers * up_step then 1 - if ‖k‖ < up_fermi then 1 else 0 else 0 else 0) = if ‖k‖ < ↑up_layers * up_step ∧ up_fermi ≤ ‖k‖ ∧ ‖k - q‖ < up_fermi then 1 else 0
    grind
  rw [Gas.attraction, pairs]
  --> ⊢ (overMomenta fun k => (crescent q).indicator 1 k * chosen.gas.field overMomenta ((crescent q).indicator 1) k) = …
  exact selfExchange_eq (Metric.isBounded_ball.subset (crescent_subset q))
    (by unfold crescent; /-> ⊢ MeasurableSet {k | ‖k‖ < ↑up_layers * up_step ∧ up_fermi ≤ ‖k‖ ∧ ‖k - q‖ < up_fermi} -/ measurability)

/-- The checker's rings lie in the crescent of every wave in their band, so they bound its
attraction from below. -/
theorem le_attraction {q : Space} {n : ℕ} (slabs : 0 < up_slabs) (low : up_border n * up_step ≤ ‖q‖)
    (high : ‖q‖ ≤ up_border (n + 1) * up_step) (cutoff : up_fermi ≤ up_layers * up_step) :
    up_attraction n ≤ selfExchange (crescent q) / (16 * π ^ 5) := by
  have nonneg : 0 ≤ selfExchange (crescent q) := by unfold selfExchange; /-> ⊢ 0 ≤ ∫ (p : Space × Space) in crescent q ×ˢ crescent q, (‖p.1 - p.2‖ ^ 2)⁻¹ -/ positivity
  refine max_le (by positivity) (div_le_div_of_nonneg_right ?_ (by positivity))
  --> ⊢ (π * up_thickness) ^ 2 * ∑ i ∈ range up_slabs, ∑ j ∈ range up_slabs, up_annuli (((↑i - ↑j) * up_thickness) ^ 2 + up_thickness ^ 2 / 6) (up_ring n i 0) (up_ring n i 1) (up_ring n j 0) (up_ring n j 1) ≤ selfExchange (crescent q)
  obtain zero | pos := (show 0 ≤ up_fermi by unfold up_fermi up_momentum; positivity).eq_or_lt
  --> zero : 0 = up_fermi
  · simpa [up_thickness, ← zero]
  --> pos : 0 < up_fermi
  refine le_selfExchange (z := up_fermi) (a := (up_ring n · 0)) (b := (up_ring n · 1))
    (Metric.isBounded_ball.subset (crescent_subset q)) q _ (by unfold up_thickness; /-> ⊢ 0 < 2 * up_fermi / ↑up_slabs -/ positivity)
    (fun _ => ⟨le_max_left .., le_max_left ..⟩) fun i s ⟨above, below⟩ u hu k electron hole => ?_
  --> i : ℕ;  s : ℝ
  --> x✝ : s ∈ Set.Ioc (↑i * up_thickness - up_fermi) (↑i * up_thickness - up_fermi + up_thickness);  u : ℝ
  --> hu : u ∈ Set.Ioo (up_ring n i 0) (up_ring n i 1);  k : Space;  electron : ‖k‖ ^ 2 = u + (s + ‖q‖) ^ 2
  --> hole : ‖k - q‖ ^ 2 = u + s ^ 2;  above : ↑i * up_thickness - up_fermi < s
  --> below : s ≤ ↑i * up_thickness - up_fermi + up_thickness  ⊢ k ∈ crescent q
  have square {a b x : ℝ} (h : a ≤ x) (h' : x ≤ b) :
      max 0 (max a (-b)) ^ 2 ≤ x ^ 2 ∧ x ^ 2 ≤ max (-a) b ^ 2 := by simp only [sq_le_sq]; /-> ⊢ |max 0 (max a (-b))| ≤ |x| ∧ |x| ≤ |max (-a) b| -/ grind
  obtain ⟨sea, shell⟩ := lt_min_iff.1 ((lt_max_iff.1 hu.2).resolve_left hu.1.not_gt)
  --> sea : u < up_fermi ^ 2 - max (-(↑i * up_thickness - up_fermi)) (↑i * up_thickness - up_fermi + up_thickness) ^ 2
  --> shell : u < (↑up_layers * up_step) ^ 2 - max (-(↑i * up_thickness - up_fermi + ↑(up_border n) * up_step)) (↑i * up_thickness - up_fermi + up_thickness + ↑(up_border (n + 1)) * up_step) ^ 2
  obtain ⟨near, far⟩ := square (add_le_add above.le low) (add_le_add below high)
  --> near : max 0 (max (↑i * up_thickness - up_fermi + ↑(up_border n) * up_step) (-(↑i * up_thickness - up_fermi + up_thickness + ↑(up_border (n + 1)) * up_step))) ^ 2 ≤ (s + ‖q‖) ^ 2
  --> far : (s + ‖q‖) ^ 2 ≤ max (-(↑i * up_thickness - up_fermi + ↑(up_border n) * up_step)) (↑i * up_thickness - up_fermi + up_thickness + ↑(up_border (n + 1)) * up_step) ^ 2
  exact ⟨lt_of_pow_lt_pow_left₀ 2 (pos.le.trans cutoff) (by linarith),
    le_of_sq_le_sq (by linarith [(max_lt_iff.1 hu.1).2]) (norm_nonneg _),
    lt_of_pow_lt_pow_left₀ 2 pos.le (by linarith [square above.le below])⟩

/-- The checker finds the mean over a sphere as a difference of partial sums. -/
theorem sphereMean_mode (s side k i : ℕ) :
    sphereMean (widened (up_source s) side) k i = up_sphere s side k i := by
  have disc (j) : up_disc j s side = ∑ l ∈ range j, (2 * l + 1) * widened (up_source s) side l := by
    induction j <;> rw [up_disc] <;> simp [*, sum_range_succ, widened]
  rw [up_sphere, disc, disc, sphereMean, sum_Ico_eq_sub _ (by omega)]

namespace Checks

variable (H : Checks) {f g : Space → ℝ} {F : ℕ → ℕ → ℝ} {s : ℕ}
include H

theorem step_pos : 0 < up_step := H.scales.2.1

theorem fermi_le : up_fermi ≤ up_layers * up_step := H.scales.2.2.1

theorem slabs_pos : 0 < up_slabs := H.scales.2.2.2.1

theorem noise_pos (i) : 0 < up_noise i := (H.scales.2.2.2.2 _ (by omega)).1

theorem profile_pos (t i) : 0 < up_profile t i := by
  unfold up_profile; split
  --> h✝ : t = 0  ⊢ 0 < 1
  exacts [one_pos, (H.scales.2.2.2.2 _ (by omega)).2]

theorem noise : Encloses chosen.noise fun _ => up_noise := .steps (H.noise_pos · |>.le)

/-- The checker encloses the shell and the sea. -/
theorem modes :
    EnclosesUpTo up_layers chosen.gas.shell (up_source 0) ∧
    EnclosesUpTo up_layers chosen.gas.sea (up_source 1) := by
  refine ⟨⟨⟨(measurable_ballIndicator _).fun_mul ((measurable_ballIndicator _).const_sub 1), ?_⟩,
      ?_⟩,
    ⟨measurable_ballIndicator _, ?_⟩, ?_⟩
  --> ⊢ ∀ (x : Space), 0 ≤ up_source 0 0 (layer x) ∧ up_source 0 0 (layer x) ≤ chosen.gas.shell x ∧ chosen.gas.shell x ≤ up_source 0 1 (layer x)
  all_goals
    intro k
    dsimp only [Trial.gas, Trial.gasOn, chosen, id]
    simp [ballIndicator, up_source, up_mode, up_inside, up_radius]
    grind [H.fermi_le, layer_lt H.step_pos (x := k) (n := up_layers), layer_mem H.step_pos k]

/-- The convolution of an enclosed function with one of the checker's sources, such as the shell or
the sea. -/
theorem pairs (hf : EnclosesUpTo up_layers f F) (hg : EnclosesUpTo up_layers g (up_source s)) :
    EnclosesUpTo up_reach (convolve overMomenta f g)
      fun side k => ∑ i ∈ range up_layers, up_volume i * (F side i * up_sphere s side k i) := by
  simpa only [sphereMean_mode, up_reach] using hf.convolve H.step_pos hg

theorem field (hg : EnclosesUpTo up_layers g (up_source s)) :
    Encloses (chosen.gas.field overMomenta g) (up_field s) := by
  have h := hasMasses_coulomb.convolve_all H.step_pos .one hg
  --> h : Encloses (convolve overMomenta (fun y => Math.coulombHat y * 1) g) fun s_1 k => ∑ i ∈ range (k + 1 + up_layers), up_coulomb * (1 * sphereMean (widened (up_source s) s_1) k i)
  simp only [mul_one, one_mul, sphereMean_mode] at h
  --> h : Encloses (convolve overMomenta (fun y => Math.coulombHat y) g) fun s_1 k => ∑ x ∈ range (k + 1 + up_layers), up_coulomb * up_sphere s s_1 k x
  exact h

theorem rate (hf : Encloses f fun _ => up_noise) (hg : EnclosesUpTo up_layers g (up_source s)) :
    Encloses (convolve overMomenta f g) (up_rate s) := by
  have h := hasMasses_one.convolve_all H.step_pos hf hg
  --> h : Encloses (convolve overMomenta (fun y => 1 * f y) g) fun s_1 k => ∑ i ∈ range (k + 1 + up_layers), up_volume i * (up_noise i * sphereMean (widened (up_source s) s_1) k i)
  simp only [one_mul, sphereMean_mode] at h
  --> h : Encloses (convolve overMomenta (fun y => f y) g) fun s_1 k => ∑ x ∈ range (k + 1 + up_layers), up_volume x * (up_noise x * up_sphere s s_1 k x)
  exact h

/-- The hypotheses of the general theorem hold. -/
theorem isSound : chosen.IsSound := by
  obtain ⟨⟨shell, sea⟩, pos, a, b, c, d, e⟩ := And.intro H.modes (And.intro H.step_pos H.ranges)
  --> shell : EnclosesUpTo up_layers chosen.gas.shell (up_source 0)
  --> sea : EnclosesUpTo up_layers chosen.gas.sea (up_source 1);  pos : 0 < up_step
  --> a : 0 < up_most_quanta ∧ up_most_quanta ≤ 1;  b : 0 < up_most_electrons;  c : 0 < up_most_holes
  --> d : 4 * up_most_holes * up_most_electrons < 1;  e : 0 ≤ up_electron_shift + up_hole_shift
  obtain ⟨most, le⟩ := Finite.exists_le fun i : Fin (up_reach + 1) => up_strength i
  --> most : ℝ;  le : ∀ (i : Fin (up_reach + 1)), up_strength ↑i ≤ most
  obtain ⟨top, bounded⟩ :=
    Finite.exists_le fun i : Fin (up_reach + 1) => max |up_choice i| |(up_choice i)⁻¹|
  --> top : ℝ;  bounded : ∀ (i : Fin (up_reach + 1)), max |up_choice ↑i| |(up_choice ↑i)⁻¹| ≤ top
  have rates (k : Space) (le : ‖k‖ ≤ up_layers * up_step) :=
    H.rates (layer k) ((layer_lt pos).2 (by push_cast; /-> k : Space;  le : ‖k‖ ≤ ↑up_layers * up_step  ⊢ ‖k‖ < (↑up_layers + 1) * up_step -/ linarith))
  --> rates : ∀ (k : Space), ‖k‖ ≤ ↑up_layers * up_step → (up_radius 1 (layer k) ≤ up_fermi ∨ up_rate 1 1 (layer k) < up_most_electrons) ∧ (up_fermi < up_radius 0 (layer k) ∨ up_rate 0 1 (layer k) < up_most_holes)
  refine ⟨⟨a, b, c, d, e⟩, by dsimp only [chosen, up_fermi, up_momentum]; /-> ⊢ 0 ≤ if 0 < spin_fraction then rexp (log (6 * π ^ 2 * spin_fraction / cell_volume) / 3) else 0 -/ positivity,
    ⟨most, fun q => ⟨H.noise_pos _, le ⟨_, by omega⟩⟩⟩,
    ⟨top, fun k => ⟨H.profile_pos 1 _, bounded ⟨min (layer k) up_reach, by omega⟩⟩⟩,
    ⟨ae_continuousAt_layer pos up_noise, ae_continuousAt_layer pos (up_profile 1)⟩,
    fun q => ⟨max (up_noise (layer q - 1)) (up_noise (layer q)), ?_, ?_⟩,
    fun k low high => ((H.rate H.noise sea).2 k).2.2.trans_lt ((rates k high).1.resolve_left
      (not_le.2 (low.trans_lt (by simp [up_radius, layer_mem pos])))),
    fun k le => ((H.rate H.noise.reverse shell).2 k).2.2.trans_lt
      ((rates k (le.trans H.fermi_le)).2.resolve_left
        (((encloses_norm pos).2 k).2.1.trans le).not_gt)⟩
  --> q : Space
  --> ⊢ chosen.gas.free overMomenta q * max (up_noise (layer q - 1)) (up_noise (layer q)) < chosen.quanta
  · have free : EnclosesUpTo _ (chosen.gas.free overMomenta) up_free := H.pairs shell sea.reverse
    --> free : EnclosesUpTo up_reach (chosen.gas.free overMomenta) up_free
    obtain h | h := lt_or_ge (layer q) up_reach
    --> h : layer q < up_reach
    · exact (mul_le_mul_of_nonneg_right (free.mem q).2.2
        (le_max_of_le_left (H.noise_pos _).le)).trans_lt (H.quanta _ h)
    --> h : up_reach ≤ layer q
    · rw [free.2 q h, zero_mul]; /-> ⊢ 0 < chosen.quanta -/ exact a.1
  -- Nearby points lie in the same layer, or in the one before.
  --> q : Space
  --> ⊢ ∀ᶠ (p : Space) in 𝓝 q, chosen.noise p ≤ max (up_noise (layer q - 1)) (up_noise (layer q))
  obtain ⟨low, high⟩ := layer_mem pos q
  --> low : ↑(layer q) * up_step ≤ ‖q‖;  high : ‖q‖ < (↑(layer q) + 1) * up_step
  filter_upwards [continuous_norm.tendsto q (Ioo_mem_nhds (sub_lt_self _ pos) high)] with p h
  --> p : Space;  h : p ∈ (fun a => ‖a‖) ⁻¹' Set.Ioo (‖q‖ - up_step) ((↑(layer q) + 1) * up_step)
  have above : layer p < layer q + 1 := (layer_lt pos).2 (mod_cast h.2)
  have below : layer q < layer p + 2 :=
    (layer_lt pos).2 (by push_cast; /-> ⊢ ‖q‖ < (↑(layer p) + 2) * up_step -/ linarith [h.1, layer_mem pos p])
  obtain e | e : layer p = layer q - 1 ∨ layer p = layer q := by omega
  all_goals simp [chosen, e]

/-- The checker bounds the attraction from below. An enclosure also needs a bound from above, for
which any will do. -/
theorem attraction :
    EnclosesUpTo up_reach (chosen.gas.attraction overMomenta) fun side i =>
      if side = 0 then if i < up_reach then up_attraction (up_band i) else 0
      else selfExchange (Metric.ball 0 (up_layers * up_step)) / (16 * π ^ 5) := by
  obtain ⟨⟨shell, sea⟩, pos⟩ := And.intro H.modes H.step_pos
  --> pos : 0 < up_step;  shell : EnclosesUpTo up_layers chosen.gas.shell (up_source 0)
  --> sea : EnclosesUpTo up_layers chosen.gas.sea (up_source 1)
  have zero (q) (far : up_reach ≤ layer q) : chosen.gas.attraction overMomenta q = 0 := by
    have none (k) : chosen.gas.pairs q k = 0 := mul_eq_zero.2 <| .imp (shell.2 _) (sea.2 _) <| by
      --> k : Space  ⊢ up_layers ≤ layer k ∨ up_layers ≤ layer (k - q)
      by_contra! h; /-> h : layer k < up_layers ∧ layer (k - q) < up_layers  ⊢ False -/ exact far.not_gt (sub_sub_cancel k q ▸ layer_sub_lt pos h.1 h.2)
    simp [Gas.attraction, none, overMomenta]
  refine ⟨⟨?_, fun q => ?_⟩, zero⟩
  --> ⊢ Measurable (chosen.gas.attraction overMomenta)
  · have meas (q) : MeasurableSet (crescent q) := by unfold crescent; measurability
    simp only [funext attraction_eq, selfExchange, ← integral_indicator ((meas _).prod (meas _))]
    --> ⊢ Measurable fun x => (∫ (x_1 : Space × Space), (crescent x ×ˢ crescent x).indicator (fun p => (‖p.1 - p.2‖ ^ 2)⁻¹) x_1 ∂volume) / (16 * π ^ 5)
    refine (StronglyMeasurable.integral_prod_right ?_).measurable.div_const _
    --> ⊢ StronglyMeasurable (Function.uncurry fun x => … fun p => (‖p.1 - p.2‖ ^ 2)⁻¹)
    refine (Measurable.ite ?_ (by fun_prop) measurable_const).stronglyMeasurable
    --> ⊢ MeasurableSet {a | a.2 ∈ crescent a.1 ×ˢ crescent a.1}
    simp only [crescent, Set.mem_prod, Set.mem_ofPred_eq]
    --> ⊢ MeasurableSet {a | (‖a.2.1‖ < ↑up_layers * up_step ∧ up_fermi ≤ ‖a.2.1‖ ∧ ‖a.2.1 - a.1‖ < up_fermi) ∧ ‖a.2.2‖ < ↑up_layers * up_step ∧ up_fermi ≤ ‖a.2.2‖ ∧ ‖a.2.2 - a.1‖ < up_fermi}
    measurability
  --> q : Space  ⊢ (long)
  simp only [one_ne_zero, ↓reduceIte]
  --> ⊢ (0 ≤ if layer q < up_reach then up_attraction (up_band (layer q)) else 0) ∧ (if layer q < up_reach then up_attraction (up_band (layer q)) else 0) ≤ chosen.gas.attraction overMomenta q ∧ chosen.gas.attraction overMomenta q ≤ …
  grw [← selfExchange_mono Metric.isBounded_ball (crescent_subset q), ← attraction_eq]
  --> ⊢ … ∧ … ∧ chosen.gas.attraction overMomenta q ≤ chosen.gas.attraction overMomenta q
  split_ifs with near
  swap
  --> near : ¬layer q < up_reach  ⊢ 0 ≤ 0 ∧ 0 ≤ chosen.gas.attraction overMomenta q ∧ …
  simp [zero q (not_lt.1 near)]
  --> near : layer q < up_reach
  --> ⊢ 0 ≤ up_attraction (up_band (layer q)) ∧ up_attraction (up_band (layer q)) ≤ chosen.gas.attraction overMomenta q ∧ …
  refine ⟨le_max_left ..,
    attraction_eq q ▸ le_attraction H.slabs_pos ((layer_mem pos q).1.trans' ?_)
      ((layer_lt pos).1 (H.bands _ near).2).le H.fermi_le, le_rfl⟩
  --> ⊢ ↑(up_border (up_band (layer q))) * up_step ≤ ↑(layer q) * up_step
  gcongr; /-> ⊢ up_border (up_band (layer q)) ≤ layer q -/ exact (H.bands _ near).1

/-- The charges, for either profile. -/
theorem charges_le (t : ℕ) :
    chosen.gas.charges overMomenta chosen.toConstants (up_profile t <| layer ·) ≤ up_charges t := by
  obtain ⟨⟨shell, sea⟩, pos, valid⟩ := And.intro H.modes (And.intro H.step_pos H.isSound.valid)
  --> shell : EnclosesUpTo up_layers chosen.gas.shell (up_source 0)
  --> sea : EnclosesUpTo up_layers chosen.gas.sea (up_source 1);  pos : 0 < up_step;  valid : chosen.Valid
  have up := shell.mul (.steps (H.profile_pos t · |>.le))
  --> up : EnclosesUpTo up_layers (fun x => chosen.gas.shell x * up_profile t (layer x)) fun s i => up_source 0 s i * up_profile t i
  have down := Encloses.steps fun i => one_div_nonneg.2 (H.profile_pos t i).le
  --> down : Encloses (fun x => 1 / up_profile t (layer x)) fun x i => 1 / up_profile t i
  have weighted {f F} (h : EnclosesUpTo _ f F) := (H.pairs h sea.reverse).mul H.noise
  --> weighted : ∀ {f : Space → ℝ} {F : ℕ → ℕ → ℝ}, EnclosesUpTo up_layers f F → EnclosesUpTo up_reach (fun x => convolve overMomenta f (fun x => chosen.gas.sea (-x)) x * chosen.noise x) fun s i => (∑ i_1 ∈ range up_layers, up_volume i_1 * (F s i_1 * up_sphere 1 s i i_1)) * up_noise i
  have present : EnclosesUpTo up_reach (chosen.gas.weighted overMomenta (up_profile t <| layer ·))
      fun side k => if side = 0 then 0 else up_present t k := by
    refine ⟨⟨(weighted up).measurable, fun q => ⟨le_rfl, (weighted up).nonneg q, ?_⟩⟩,
      (weighted up).2⟩
    --> q : Space
    --> ⊢ chosen.gas.weighted overMomenta (fun x => up_profile t (layer x)) q ≤ if 1 = 0 then 0 else up_present t (layer q)
    simp only [up_present, one_ne_zero, ite_false]
    --> ⊢ … ≤ if layer q < up_reach then up_weighted t 0 (layer q) else 0
    split_ifs with h
    --> h : layer q < up_reach
    --> ⊢ chosen.gas.weighted overMomenta (fun x => up_profile t (layer x)) q ≤ up_weighted t 0 (layer q)
    exacts [((weighted up).mem q).2.2, ((weighted up).2 q (not_lt.1 h)).le]
  have field := hasMasses_coulomb.convolve_all pos .one present
  --> field : Encloses (convolve overMomenta (fun y => Math.coulombHat y * 1) (chosen.gas.weighted overMomenta fun x => up_profile t (layer x))) fun s k => ∑ i ∈ range (k + 1 + up_reach), up_coulomb * (1 * sphereMean (widened (fun side k => if side = 0 then 0 else up_present t k) s) k i)
  simp only [mul_one, one_mul] at field
  --> field : Encloses (convolve overMomenta (fun y => Math.coulombHat y) …) fun s k => ∑ x ∈ range (k + 1 + up_reach), up_coulomb * sphereMean … k x
  simp only [Gas.charges, inv_eq_one_div]
  refine add_le_add (mul_le_mul_of_nonneg_left (sub_le_sub (add_le_add ?_ ?_) ?_) ?_) ?_
  --> ⊢ (overMomenta fun k => chosen.gas.electrons overMomenta k * (chosen.gas.field overMomenta (fun l => chosen.gas.shell l * up_profile t (layer l)) k * (1 / up_profile t (layer k)))) ≤ ∑ i ∈ range up_layers, up_volume i * (up_excited 0 1 i * (up_field (t + 2) 1 i * (1 / up_profile t i)))
  · exact (((shell.mul (H.rate H.noise sea)).mul ((H.field (s := t + 2) up).mul down)).total pos).2
  --> ⊢ (overMomenta fun k => chosen.gas.holes overMomenta k * chosen.gas.field overMomenta chosen.gas.sea k) ≤ ∑ i ∈ range up_layers, up_volume i * (up_excited 1 1 i * up_field 1 1 i)
  · exact (((sea.mul (H.rate H.noise.reverse shell)).mul (H.field sea)).total pos).2
  --> ⊢ 2 * ∑ i ∈ range up_reach, up_volume i * ((if i < up_reach then up_attraction (up_band i) else 0) * up_noise i) ≤ 2 * overMomenta fun q => chosen.gas.attraction overMomenta q * chosen.gas.noise q
  · exact mul_le_mul_of_nonneg_left ((H.attraction.mul H.noise).total pos).1 two_pos.le
  --> ⊢ 0 ≤ chosen.incoherent
  · unfold Constants.incoherent; /-> ⊢ 0 ≤ 1 + 4 * chosen.factor * chosen.holes * chosen.electrons -/ positivity [valid.factor, valid.holes, valid.electrons]
  -- The last term has a table of discs of its own.
  --> ⊢ (2 * overMomenta fun q => chosen.gas.weighted overMomenta (fun k => 1 / up_profile t (layer k)) q * chosen.gas.field overMomenta (chosen.gas.weighted overMomenta fun x => up_profile t (layer x)) q) ≤ 2 * ∑ i ∈ range up_reach, up_volume i * (up_weighted t 1 i * up_present_field t i)
  refine mul_le_mul_of_nonneg_left ((((weighted (shell.mul down)).mul field).total pos).2.trans_eq
    (sum_congr rfl fun k _ => congr(_ * (_ * $(sum_congr rfl fun i _ => ?_))))) two_pos.le
  --> k : ℕ;  x✝¹ : k ∈ range up_reach;  i : ℕ;  x✝ : i ∈ range (k + 1 + up_reach)
  --> ⊢ up_coulomb * sphereMean (widened (fun side k => if side = 0 then 0 else up_present t k) 1) k i = up_coulomb * ((up_present_disc (k + i + 1) t - up_present_disc (k - i + (i - k)) t) / ↑((2 * k + 1) * (2 * i + 1)))
  have disc (j) : up_present_disc j t =
      ∑ l ∈ range j, (2 * l + 1) * widened (fun _ => up_present t) 1 l := by
    induction j with rw [up_present_disc]
    --> ⊢ (if 0 = 0 then 0 else up_present_disc (0 - 1) t + (2 * ↑(0 - 1) + 1) * up_extreme 1 (up_present t (0 - 2)) (up_present t (0 - 1)) (up_present t 0)) = ∑ l ∈ range 0, …
    | zero => simp
    --> ih : up_present_disc j t = ∑ l ∈ range j, (2 * ↑l + 1) * widened (fun x => up_present t) 1 l
    --> ⊢ (if j + 1 = 0 then 0 else up_present_disc (j + 1 - 1) t + (2 * ↑(j + 1 - 1) + 1) * up_extreme 1 (up_present t (j + 1 - 2)) (up_present t (j + 1 - 1)) (up_present t (j + 1))) = ∑ l ∈ range (j + 1), …
    | succ j ih => simp [ih, sum_range_succ, widened]
  --> disc : ∀ (j : ℕ), up_present_disc j t = ∑ l ∈ range j, (2 * ↑l + 1) * widened (fun x => up_present t) 1 l
  rw [disc, disc, sphereMean, sum_Ico_eq_sub _ (by omega)]
  rfl

/-- The checker bounds each term of the correlation energy. -/
theorem correlation_le :
    chosen.gas.correlation overMomenta chosen.toConstants ≤
      2 * up_levels + (up_charges 0 + up_charges 1) + up_screening - up_gain := by
  obtain ⟨⟨shell, sea⟩, pos, valid⟩ := And.intro H.modes (And.intro H.step_pos H.isSound.valid)
  --> shell : EnclosesUpTo up_layers chosen.gas.shell (up_source 0)
  --> sea : EnclosesUpTo up_layers chosen.gas.sea (up_source 1);  pos : 0 < up_step;  valid : chosen.Valid
  have scale {a b c : ℝ} (h : 0 ≤ a) (le : b ≤ c) := mul_le_mul_of_nonneg_left le h
  --> scale : ∀ {a b c : ℝ}, 0 ≤ a → b ≤ c → a * b ≤ a * c
  have two : (0 : ℝ) ≤ 2 := two_pos.le
  have free := H.pairs shell sea.reverse
  --> free : EnclosesUpTo up_reach (convolve overMomenta chosen.gas.shell fun x => chosen.gas.sea (-x)) fun side k => ∑ i ∈ range up_layers, up_volume i * (up_source 0 side i * up_sphere 1 side k i)
  have quanta := free.mul H.noise
  --> quanta : EnclosesUpTo up_reach (fun x => convolve overMomenta chosen.gas.shell (fun x => chosen.gas.sea (-x)) x * chosen.noise x) fun s i => (∑ i_1 ∈ range up_layers, up_volume i_1 * (up_source 0 s i_1 * up_sphere 1 s i i_1)) * up_noise i
  have electrons := shell.mul (H.rate H.noise sea)
  --> electrons : EnclosesUpTo up_layers (fun x => chosen.gas.shell x * convolve overMomenta chosen.noise chosen.gas.sea x) fun s i => up_source 0 s i * up_rate 1 s i
  have holes := sea.mul (H.rate H.noise.reverse shell)
  --> holes : EnclosesUpTo up_layers (fun x => chosen.gas.sea x * convolve overMomenta (fun x => chosen.noise (-x)) chosen.gas.shell x) fun s i => up_source 1 s i * up_rate 0 s i
  have blocked := (H.pairs electrons sea.reverse).add (H.pairs holes.reverse shell)
  have kinetic := (encloses_norm pos).sq.div_const two
  -- The four terms, in their order.
  --> kinetic : Encloses (fun x => ‖x‖ ^ 2 / 2) fun x1 x2 => up_radius x1 x2 ^ 2 / 2
  refine sub_le_sub
    (add_le_add_three (scale two (sub_le_sub (add_le_add ?_ ?_) (scale valid.shifts ?_)))
      (add_le_add (H.charges_le 0) (H.charges_le 1)) ?_) ?_
  --> ⊢ (overMomenta fun k => chosen.gas.electrons overMomenta k * max (chosen.gas.electronLevel overMomenta k + chosen.electronShift) 0) ≤ ∑ i ∈ range up_layers, up_volume i * (up_excited 0 1 i * max (up_radius 1 i ^ 2 / 2 - (up_field 1 0 i + up_field 0 0 i / 2) + up_electron_shift) 0)
  · exact ((electrons.mul
      (kinetic.excess_add ((H.field sea).add ((H.field shell).div_const two)) _)).total pos).2
  --> ⊢ (overMomenta fun k => chosen.gas.holes overMomenta k * max (chosen.gas.holeLevel overMomenta k + chosen.holeShift) 0) ≤ ∑ i ∈ range up_layers, up_volume i * (up_excited 1 1 i * max (up_field 1 1 i / 2 - up_radius 0 i ^ 2 / 2 + up_hole_shift) 0)
  · exact ((holes.mul (((H.field sea).div_const two).excess_add kinetic _)).total pos).2
  --> ⊢ up_number ≤ chosen.gas.number overMomenta
  · exact sub_le_sub (quanta.total pos).1 ((quanta.square.add (blocked.mul H.noise)).total pos).2
  --> ⊢ (overMomenta fun q => chosen.gas.potential q * chosen.gas.screening overMomenta chosen.toConstants q) ≤ up_screening
  · exact (hasMasses_coulomb.total pos
      (((free.mul (quanta.1.mul (.add (.const two) (quanta.1.mul quanta.sqrt)))).add
        (blocked.mul (quanta.sqrt.const_mul three_pos.le))).add
        ((H.pairs electrons sea.reverse).mul
          (.const (mul_nonneg (mul_nonneg (Nat.ofNat_nonneg 8) valid.factor) valid.holes.le))))).2
  --> ⊢ up_gain ≤ overMomenta fun q => chosen.gas.potential q * chosen.gas.gain overMomenta q
  · exact (hasMasses_coulomb.total pos (free.mul (quanta.sqrt.mul (.add (.const two) quanta.1)))).1

/-- **The upper bound**, for any density and any shape of the cell. -/
theorem not_isLowerBound {e : Fin 3 → Space} (he : cellVolume e = cell_volume)
    (half : Tendsto (fun n : ℕ => (n ^ 3 / 2 : ℕ) / (n : ℝ) ^ 3) atTop (𝓝 spin_fraction)) :
    ¬IsLowerBound e (· ^ 3 / 2) upper_bound := by
  have pos := H.scales.1
  --> pos : 0 < cell_volume
  refine H.isSound.not_isLowerBound (he ▸ pos) (he ▸ HartreeFock.tendsto_density pos half) ?_
  --> ⊢ cellVolume e * (2 * (chosen.fermi ^ 5 / (20 * π ^ 2) - chosen.fermi ^ 4 / (8 * π ^ 3)) + chosen.gas.correlation overMomenta chosen.toConstants) < upper_bound
  grw [he, H.correlation_le]
  --> ⊢ cell_volume * (… + (2 * up_levels + (up_charges 0 + up_charges 1) + up_screening - up_gain)) < upper_bound
  exact H.lt_bound

-- Left out here: 137 repetitive declarations (IsPosDefKernel, isPosDefKernel_mul_self, lintegral, …, tendsto_spinUp).
end Checks
end Jellium.Root
end
end Jellium.Upper.Root.Main
open Jellium

/-- The lower bound, from its assertions in numerics.py. -/
theorem lowerBound_of_facts (facts : Facts) :
    IsLowerBound edge spinUp Numerics.lower_bound := by
  obtain ⟨h1, h2, -, -, -, -, -, -, -⟩ := facts
  --> h1 : 0 < Numerics.cell_volume
  --> h2 : Numerics.lower_bound < Numerics.lo_free_kinetic - Numerics.lo_coulomb
  exact Onsager.isLowerBound cellVolume_edge spinUp_le tendsto_spinUp ⟨h1, h2⟩

/-- The upper bound, from its assertions in numerics.py. -/
theorem upperBound_of_facts (facts : Facts) :
    ¬IsLowerBound edge spinUp Numerics.upper_bound := by
  obtain ⟨-, -, h1, h2, h3, h4, h5, h6, -⟩ := facts
  --> h1 : 0 < Numerics.cell_volume ∧ 0 < Numerics.up_step ∧ Numerics.up_fermi ≤ ↑Numerics.up_layers * Numerics.up_step ∧ 0 < Numerics.up_slabs ∧ ∀ i < Numerics.up_reach + 1, 0 < Numerics.up_strength i ∧ 0 < Numerics.up_choice i
  --> h2 : (0 < Numerics.up_most_quanta ∧ Numerics.up_most_quanta ≤ 1) ∧ 0 < Numerics.up_most_electrons ∧ 0 < Numerics.up_most_holes ∧ 4 * Numerics.up_most_holes * Numerics.up_most_electrons < 1 ∧ 0 ≤ Numerics.up_electron_shift + Numerics.up_hole_shift
  --> h3 : ∀ i < Numerics.up_reach, Numerics.up_free 1 i * max (Numerics.up_noise (i - 1)) (Numerics.up_noise i) < Numerics.up_most_quanta
  --> h4 : ∀ i < Numerics.up_layers + 1, (Numerics.up_radius 1 i ≤ Numerics.up_fermi ∨ Numerics.up_rate 1 1 i < Numerics.up_most_electrons) ∧ (Numerics.up_fermi < Numerics.up_radius 0 i ∨ Numerics.up_rate 0 1 i < Numerics.up_most_holes)
  --> h5 : ∀ i < Numerics.up_reach, Numerics.up_border (Numerics.up_band i) ≤ i ∧ i < Numerics.up_border (Numerics.up_band i + 1)
  --> h6 : Numerics.cell_volume * (2 * Numerics.up_sea Numerics.spin_fraction + (2 * Numerics.up_levels + (Numerics.up_charges 0 + Numerics.up_charges 1) + Numerics.up_screening - Numerics.up_gain)) < Numerics.upper_bound
  exact Root.Checks.not_isLowerBound ⟨h1, h2, h3, h4, h5, h6⟩ cellVolume_edge tendsto_spinUp

theorem main : Facts → Claim (-0.16357156) ∧ ¬Claim (-0.058983) :=
  fun facts => ⟨lowerBound_of_facts facts, upperBound_of_facts facts⟩
```
